# Hydrogen peroxide: a lower bound proved in Lean

## Problem

I want a rigorous lower bound on the ground-state energy of hydrogen peroxide H₂O₂ at its equilibrium geometry, with an O–O bond of 2.745 bohr, O–H bonds of 1.817 bohr and a twist of 112.5 degrees. The Hamiltonian is the nonrelativistic Coulomb one, with fixed point nuclei, and the energy includes their repulsion. The known value is -151.564 hartree.

## Result

The exact value is at least -153.3594. That is below the reference value by 1.2% of that value's size.

## The claim in Lean 4

```lean
import Mathlib

open MeasureTheory

abbrev Space := EuclideanSpace ℝ (Fin 3)

/-- The Coulomb energy of electrons at `x`, among nuclei given as (charge, position). -/
noncomputable def potential {N : ℕ} (nuclei : List (ℝ × Space)) (x : Fin N → Space) : ℝ :=
  ∑ i, ((∑ j ∈ Finset.Iio i, 1 / ‖x i - x j‖) - (nuclei.map fun n => n.1 / ‖x i - n.2‖).sum)

noncomputable def kinetic {N : ℕ} (ψ : (Fin N → Space) → ℝ) (x : Fin N → Space) : ℝ :=
  ∑ i, ∑ k, fderiv ℝ ψ x (Pi.single i (EuclideanSpace.single k 1)) ^ 2 / 2

/-- Every state of `N` electrons, of which the first `up` have spin up, has energy at least `E`. -/
def EnergyAtLeast (N up : ℕ) (nuclei : List (ℝ × Space)) (E : ℝ) : Prop :=
  ∀ ψ : (Fin N → Space) → ℝ, ContDiff ℝ (⊤ : ℕ∞) ψ → HasCompactSupport ψ →
    (∀ i j : Fin N, i ≠ j → (i.val < up ↔ j.val < up) → ∀ x, ψ (x ∘ Equiv.swap i j) = -ψ x) →
    E * ∫ x, ψ x ^ 2 ≤ ∫ x, (kinetic ψ x + potential nuclei x * ψ x ^ 2)

/-- The Coulomb repulsion of the nuclei, with each pair counted once. -/
noncomputable def nuclearRepulsion : List (ℝ × Space) → ℝ
  | [] => 0
  | n :: rest => (rest.map fun m => n.1 * m.1 / ‖n.2 - m.2‖).sum + nuclearRepulsion rest

/-- The electrons' energy plus the nuclei's repulsion is at least `E` in every state. -/
def TotalEnergyAtLeast (N up : ℕ) (nuclei : List (ℝ × Space)) (E : ℝ) : Prop :=
  EnergyAtLeast N up nuclei (E - nuclearRepulsion nuclei)

def Claim (bound : ℝ) : Prop :=
  TotalEnergyAtLeast 18 9
    [(8, !₂[0, 1.3723, 0]), (8, !₂[0, -1.3723, 0]), (1, !₂[1.4882, 1.6879, 0.9944]),
      (1, !₂[-1.4882, -1.6879, 0.9944])] bound
```

## Numerical facts

These assertions were checked in ball arithmetic. The proof assumes them, as the proposition `Facts` about exact real numbers, with their definitions in the namespace `Numerics`. A body of `...` stands for an array in the certificate.

```python
# Generated by gen.py. See the comment at the top of Solution.lean.
bits = 64
def sz(k: Nat) -> Nat: ...
def pr(k: Nat) -> Real: ...
H = sz(0)
np = sz(1)
ne = sz(2)
nt = sz(3)
nv = sz(4)
nL = sz(5)
nO = sz(6)
nH = sz(7)
nS = sz(8)
nw = sz(9)
nk = sz(10)
NP = sz(11)
v0 = sz(12)
nf = sz(13)
nf0 = sz(14)
nft = sz(15)
nft0 = sz(16)
nm = sz(17)
nct = sz(18)
ncv = sz(19)
ncx = sz(20)
nce = sz(21)
nce0 = sz(22)
nt0 = sz(23)
nt1 = sz(24)
nt2 = sz(25)
nv0 = sz(26)
nv1 = sz(27)
nv2 = sz(28)
epsO = pr(0)
epsH = pr(1)
dd = pr(2)
d1 = pr(3)
d2 = pr(4)
thc = pr(5)
c0 = pr(6)
me = pr(7)
mf = pr(8)
mm2 = pr(9)
tht = pr(10)
sN = pr(11)
sX = pr(12)
M = 2 * H
nV = nO + nH + nS
n1 = H + nv
nz = n1 + ne
nb = M * H
tau = 1 - 8 * (16 * epsO + 2 * epsH)
da = dd + d1
tc = tau - thc
assert 0 < tc # tc
# One-dimensional Gaussians and their products
def fa0(d: Nat, f: Nat) -> Real: ...
def fc(d: Nat, f: Nat) -> Nat: ...
def fn(d: Nat, f: Nat) -> Nat: ...
def pid0(i: Nat, e: Nat, d: Nat) -> Nat: ...
@table(NP,2,3)
def pid(i: Nat, e: Nat, d: Nat) -> Nat:
    return min(pid0(i, e, d), sz(46 + d) + (0 if e == 0 else sz(49 + d)))
def pos(x: Real) -> Real:
    return x if 0 < x else 1
def kr(i: Nat, j: Nat) -> Real:
    return real(1) if i == j else real(0)
@table(300)
def pm(t: Nat) -> Real:
    return real(1) if t % 2 == 0 else -1
@table(20,20)
def ch(n: Nat, k: Nat) -> Real:
    return choose(n, k)
@table(40)
def dfac(n: Nat) -> Real:
    return prod(2 * real(i) + 1 for i in range(n // 2))
@table(40)
def df2(n: Nat) -> Real:
    return dfac(n) / real(2) ** (n // 2)
PI = pi
@table(3,nf)
def fa(d: Nat, f: Nat) -> Real:
    return pos(fa0(d, f))
def crd(c: Nat) -> Real:
    return (real(c) - 1000000) / 10000
@table(3,nf)
def fA(d: Nat, f: Nat) -> Real:
    return crd(fc(d, f))
@table(NP,2)
def sgn(i: Nat, e: Nat) -> Real:
    return 1 if e == 0 else pm(fn(0, pid(i, 0, 0))) * pm(fn(1, pid(i, 0, 1)))
assert all(fa(d, pid(i, 1, d)) == fa(d, pid(i, 0, d)) and fn(d, pid(i, 1, d)) == fn(d, pid(i, 0, d)) and (fc(d, pid(i, 1, d)) == fc(d, pid(i, 0, d)) if d == 2 else fc(d, pid(i, 1, d)) + fc(d, pid(i, 0, d)) == 2000000) for i in range(NP) for d in range(3)) # mir
assert np <= ne and ne <= nt and nt <= NP and v0 + nV + nL <= NP and 9 <= M # sz
assert 0 < epsO and 0 < epsH and 0 < d1 and 0 < d2 and 0 < me and 0 < mf and 0 < mm2 and mm2 * mm2 + (37 + 38 / me + 1 / mf) * tht <= mm2 # pr
@table(3,nf,2,10)
def bE(d: Nat, f: Nat, k: Nat, u: Nat) -> Real:
    n = fn(d, f)
    a = fa(d, f)
    return kr(u, n) if k == 0 else kr(u, n) * (a * (2 * real(n) + 1)) - kr(u, n - 1 - 1) * (real(n) * (n - 1) / 2) - kr(u, n + 2) * (2 * a * a)
def mx(d: Nat, f: Nat, g: Nat) -> Real:
    return fa(d, g) * (1 / (fa(d, f) + fa(d, g))) * (0 if fc(d, g) == fc(d, f) else fA(d, g) - fA(d, f))
def mE(d: Nat, f: Nat, g: Nat, u: Nat) -> Real:
    x = mx(d, f, g)
    s = 0 if fc(d, g) == fc(d, f) else fA(d, g) - fA(d, f)
    return exp(-fa(d, f) * x * s) * sum(x ** (fn(d, f) - i) * ch(fn(d, f), i) * ((x - s) ** (fn(d, g) - (u - i)) * ch(fn(d, g), u - i)) for i in range(u + 1))
def same(d: Nat, f: Nat, g: Nat, a: Nat, b: Nat) -> Nat:
    return 1 if (f == a and g == b) or (f == b and g == a) or (fc(d, g) == fc(d, f) and fc(d, a) == fc(d, f) and fc(d, b) == fc(d, f) and fn(d, a) + fn(d, b) == fn(d, f) + fn(d, g) and ((fa(d, a) == fa(d, f) and fa(d, b) == fa(d, g)) or (fa(d, a) == fa(d, g) and fa(d, b) == fa(d, f)))) else 0
@table(2 * NP,3)
def ids(i: Nat, d: Nat) -> Nat:
    return pid(i // 2, i % 2, d)
@table(2 * nV,3)
def vid(k: Nat, d: Nat) -> Nat:
    return pid(v0 + k // 2, k % 2, d)
def tpc(d: Nat, f: Nat, g: Nat) -> Nat: ...
def trep(d: Nat, c: Nat, k: Nat) -> Nat: ...
@table(3,nct)
def tpa(d: Nat, c: Nat) -> Real:
    return fa(d, trep(d, c, 0)) + fa(d, trep(d, c, 1))
@table(3,nct)
def tpC(d: Nat, c: Nat) -> Real:
    return fA(d, trep(d, c, 0)) + mx(d, trep(d, c, 0), trep(d, c, 1))
@table(3,nct)
def tpn(d: Nat, c: Nat) -> Nat:
    return fn(d, trep(d, c, 0)) + fn(d, trep(d, c, 1))
@table(3,nct,13)
def tpE(d: Nat, c: Nat, u: Nat) -> Real:
    return mE(d, trep(d, c, 0), trep(d, c, 1), u)
@table(3,nct,13,7)
def tpF(d: Nat, c: Nat, v: Nat, u: Nat) -> Real:
    return tpE(d, c, v) * ch(v, 2 * u)
def thn(d: Nat, c: Nat, u: Nat, n: Nat, v: Nat, x: Real) -> Real:
    return tpF(d, c, v, u // 2) if n == 0 else tpF(d, c, v, u // 2) + x * thn(d, c, u, n - 1, v + 1, x)
def tok(d: Nat, f: Nat, g: Nat) -> Nat:
    return same(d, f, g, trep(d, tpc(d, f, g), 0), trep(d, tpc(d, f, g), 1))
assert all(tok(d, pid(i, 0, d), pid(j, e, d)) == 1 for i in range(nt) for j in range(nt) for e in range(0 if pid(i, 0, 1) < pid(j, 0, 1) else 2) for d in range(3)) # tok
def vpc(d: Nat, f: Nat, g: Nat) -> Nat: ...
def vrep(d: Nat, c: Nat, k: Nat) -> Nat: ...
@table(3,ncv)
def vpa(d: Nat, c: Nat) -> Real:
    return fa(d, vrep(d, c, 0)) + fa(d, vrep(d, c, 1))
@table(3,ncv)
def vpC(d: Nat, c: Nat) -> Real:
    return fA(d, vrep(d, c, 0)) + mx(d, vrep(d, c, 0), vrep(d, c, 1))
@table(3,ncv)
def vpn(d: Nat, c: Nat) -> Nat:
    return fn(d, vrep(d, c, 0)) + fn(d, vrep(d, c, 1))
@table(3,ncv,1)
def vpE(d: Nat, c: Nat, u: Nat) -> Real:
    return mE(d, vrep(d, c, 0), vrep(d, c, 1), u)
@table(3,ncv,0,0)
def vpF(d: Nat, c: Nat, v: Nat, u: Nat) -> Real:
    return vpE(d, c, v) * ch(v, u)
def vhn(d: Nat, c: Nat, u: Nat, n: Nat, v: Nat, x: Real) -> Real:
    return vpF(d, c, v, u) if n == 0 else vpF(d, c, v, u) + x * vhn(d, c, u, n - 1, v + 1, x)
def vok(d: Nat, f: Nat, g: Nat) -> Nat:
    return same(d, f, g, vrep(d, vpc(d, f, g), 0), vrep(d, vpc(d, f, g), 1))
assert all(vok(d, vid(k, d), vid(l, d)) == 1 for k in range(2 * nV) for l in range(2 * nV) for d in range(3)) # vok
def xpc(d: Nat, f: Nat, g: Nat) -> Nat: ...
def xrep(d: Nat, c: Nat, k: Nat) -> Nat: ...
@table(3,ncx)
def xpa(d: Nat, c: Nat) -> Real:
    return fa(d, xrep(d, c, 0)) + fa(d, xrep(d, c, 1))
@table(3,ncx)
def xpC(d: Nat, c: Nat) -> Real:
    return fA(d, xrep(d, c, 0)) + mx(d, xrep(d, c, 0), xrep(d, c, 1))
@table(3,ncx)
def xpn(d: Nat, c: Nat) -> Nat:
    return fn(d, xrep(d, c, 0)) + fn(d, xrep(d, c, 1))
@table(3,ncx,7)
def xpE(d: Nat, c: Nat, u: Nat) -> Real:
    return mE(d, xrep(d, c, 0), xrep(d, c, 1), u)
@table(3,ncx,0,0)
def xpF(d: Nat, c: Nat, v: Nat, u: Nat) -> Real:
    return xpE(d, c, v) * ch(v, u)
def xhn(d: Nat, c: Nat, u: Nat, n: Nat, v: Nat, x: Real) -> Real:
    return xpF(d, c, v, u) if n == 0 else xpF(d, c, v, u) + x * xhn(d, c, u, n - 1, v + 1, x)
def xok(d: Nat, f: Nat, g: Nat) -> Nat:
    return same(d, f, g, xrep(d, xpc(d, f, g), 0), xrep(d, xpc(d, f, g), 1))
assert all(xok(d, pid(j, e, d), vid(k, d)) == 1 for j in range(nt) for e in range(2) for k in range(2 * nV) for d in range(3)) # xok
def epc(d: Nat, f: Nat, g: Nat) -> Nat: ...
def erep(d: Nat, c: Nat, k: Nat) -> Nat: ...
@table(3,nce)
def epa(d: Nat, c: Nat) -> Real:
    return fa(d, erep(d, c, 0)) + fa(d, erep(d, c, 1))
@table(3,nce)
def epC(d: Nat, c: Nat) -> Real:
    return fA(d, erep(d, c, 0)) + mx(d, erep(d, c, 0), erep(d, c, 1))
@table(3,nce)
def epn(d: Nat, c: Nat) -> Nat:
    return fn(d, erep(d, c, 0)) + fn(d, erep(d, c, 1))
@table(3,nce,13)
def epE(d: Nat, c: Nat, u: Nat) -> Real:
    return mE(d, erep(d, c, 0), erep(d, c, 1), u)
@table(3,nce,13,13)
def epF(d: Nat, c: Nat, v: Nat, u: Nat) -> Real:
    return epE(d, c, v) * ch(v, u)
def ehn(d: Nat, c: Nat, u: Nat, n: Nat, v: Nat, x: Real) -> Real:
    return epF(d, c, v, u) if n == 0 else epF(d, c, v, u) + x * ehn(d, c, u, n - 1, v + 1, x)
def eok(d: Nat, f: Nat, g: Nat) -> Nat:
    return same(d, f, g, erep(d, epc(d, f, g), 0), erep(d, epc(d, f, g), 1))
assert all(eok(d, pid(i, f, d), pid(j, e, d)) == 1 for i in range(ne) for f in range(2) for j in range(ne) for e in range(2) for d in range(3)) # eok
def O20(d: Nat, f: Nat, k: Nat, g: Nat, l: Nat) -> Real:
    ga = fa(d, f)
    ha = fa(d, g)
    gn = fn(d, f) + 2 * k
    hn = fn(d, g) + 2 * l
    rr = 1 / (ga + ha)
    ds = fA(d, g) - fA(d, f)
    xx = ha * rr * ds
    yy = xx - ds
    vv = rr / 2
    @table(gn + 1)
    def px(j: Nat) -> Real:
        return xx ** j
    @table(hn + 1)
    def py(j: Nat) -> Real:
        return yy ** j
    @table(gn + hn + 1)
    def mm(j: Nat) -> Real:
        return 0 if j % 2 == 1 else dfac(j) * vv ** (j // 2)
    @table(hn + 1)
    def hs(u: Nat) -> Real:
        return sum(bE(d, g, l, u + j) * ch(u + j, u) * py(j) for j in range(hn + 1 - u))
    return sqrt(pi * rr) * exp(-ga * xx * ds) * sum(sum(bE(d, f, k, u + j) * ch(u + j, u) * px(j) for j in range(gn + 1 - u)) * sum(hs(v) * mm(u + v) for v in range(hn + 1)) for u in range(gn + 1))

@table(3,nf0,2,nf,2)
def O2(d: Nat, f: Nat, k: Nat, g: Nat, l: Nat) -> Real:
    return O20(d, f, k, g, l) if f <= sz(46 + d) and g <= sz(46 + d) + sz(49 + d) else 0
def O30(d: Nat, f: Nat, k: Nat, c: Nat) -> Real:
    ga = fa(d, f)
    ha = xpa(d, c)
    gn = fn(d, f) + 2 * k
    hn = xpn(d, c)
    rr = 1 / (ga + ha)
    ds = xpC(d, c) - fA(d, f)
    xx = ha * rr * ds
    yy = xx - ds
    vv = rr / 2
    @table(gn + 1)
    def px(j: Nat) -> Real:
        return xx ** j
    @table(hn + 1)
    def py(j: Nat) -> Real:
        return yy ** j
    @table(gn + hn + 1)
    def mm(j: Nat) -> Real:
        return 0 if j % 2 == 1 else dfac(j) * vv ** (j // 2)
    @table(hn + 1)
    def hs(u: Nat) -> Real:
        return sum(xpE(d, c, u + j) * ch(u + j, u) * py(j) for j in range(hn + 1 - u))
    return sqrt(pi * rr) * exp(-ga * xx * ds) * sum(sum(bE(d, f, k, u + j) * ch(u + j, u) * px(j) for j in range(gn + 1 - u)) * sum(hs(v) * mm(u + v) for v in range(hn + 1)) for u in range(gn + 1))

def O3(d: Nat, f: Nat, k: Nat, g: Nat, l: Nat) -> Real:
    return O30(d, f, k, xpc(d, g, vid(l, d))) if f < sz(40 + d) and g < sz(43 + d) else 0
assert all(pid(i, 0, d) < sz(40 + d) and pid(i, e, d) < sz(43 + d) for i in range(nt) for e in range(2) for d in range(3)) # idr
def O40(d: Nat, c: Nat, e: Nat) -> Real:
    ga = tpa(d, c)
    ha = vpa(d, e)
    gn = tpn(d, c)
    hn = vpn(d, e)
    rr = 1 / (ga + ha)
    ds = vpC(d, e) - tpC(d, c)
    xx = ha * rr * ds
    yy = xx - ds
    vv = rr / 2
    @table(gn + 1)
    def px(j: Nat) -> Real:
        return xx ** j
    @table(hn + 1)
    def py(j: Nat) -> Real:
        return yy ** j
    @table(gn + hn + 1)
    def mm(j: Nat) -> Real:
        return 0 if j % 2 == 1 else dfac(j) * vv ** (j // 2)
    @table(hn + 1)
    def hs(u: Nat) -> Real:
        return sum(vpE(d, e, u + j) * ch(u + j, u) * py(j) for j in range(hn + 1 - u))
    return sqrt(pi * rr) * exp(-ga * xx * ds) * sum(sum(tpE(d, c, u + j) * ch(u + j, u) * px(j) for j in range(gn + 1 - u)) * sum(hs(v) * mm(u + v) for v in range(hn + 1)) for u in range(gn + 1))

def O41(d: Nat, c: Nat, e: Nat) -> Real:
    ga = tpa(d, c)
    rr = 1 / (ga + vpa(d, e))
    ds = vpC(d, e) - tpC(d, c)
    xx = vpa(d, e) * rr * ds
    return sqrt(PI * rr) * exp(-ga * xx * ds) * (vpE(d, e, 0) * sum(0 if u % 2 == 1 else thn(d, c, u, tpn(d, c) - u, u, xx) if u == 0 else thn(d, c, u, tpn(d, c) - u, u, xx) * (df2(u) * rr ** (u // 2)) for u in range(tpn(d, c) + 1)))
def O42(d: Nat, c: Nat, e: Nat) -> Real:
    return O41(d, c, e) if vpn(d, e) == 0 else O40(d, c, e)
def O4x(c: Nat, e: Nat) -> Real:
    return O42(0, c, e)
def O4y(c: Nat, e: Nat) -> Real:
    return O42(1, c, e)
def O4z(c: Nat, e: Nat) -> Real:
    return O42(2, c, e)
# Radial expansions: 0 and 1 lie above 1/r, 2 is the reciprocal of the short-range repulsion, 3 is minus the long-range one
def rc(q: Nat, k: Nat) -> Real: ...
def ra0(q: Nat, k: Nat) -> Real: ...
def r0(q: Nat) -> Real: ...
def wk(k: Nat) -> Nat: ...
def wq(k: Nat) -> Real: ...
def Lw(m: Nat) -> Real: ...
@table(nV + nL)
def va(k: Nat) -> Real:
    return fa(0, pid(v0 + k, 0, 0))
@table(nV + nL,3)
def vx(k: Nat, d: Nat) -> Real:
    return fA(d, pid(v0 + k, 0, d))
@table(4,40)
def ra(q: Nat, k: Nat) -> Real:
    return va(k) if q == 0 else va(nO + k) if q == 1 else pos(ra0(q, k))
def rn(q: Nat) -> Nat:
    return nO if q == 0 else nH if q == 1 else nk if q == 2 else nw
@table(nV + nL)
def vc(k: Nat) -> Real:
    return -8 * rc(0, k) if k < nO else -rc(1, k - nO) if k < nO + nH else -rc(3, wk(k - (nO + nH))) * wq(k - (nO + nH)) if k < nV else abs(Lw(k - nV))
assert all(fa(d, pid(v0 + k, 0, d)) == va(k) and fn(d, pid(v0 + k, 0, d)) == 0 for k in range(nV + nL) for d in range(3)) # vs
assert all(fc(0, pid(v0 + k, 0, 0)) == 1000000 and fc(1, pid(v0 + k, 0, 1)) == 1013723 and fc(2, pid(v0 + k, 0, 2)) == 1000000 for k in range(nO)) # vO
assert all(fc(0, pid(v0 + (nO + k), 0, 0)) == 1014882 and fc(1, pid(v0 + (nO + k), 0, 1)) == 1016879 and fc(2, pid(v0 + (nO + k), 0, 2)) == 1009944 for k in range(nH)) # vH
assert all(wk(k) < nw and va(nO + nH + k) == ra(3, wk(k)) for k in range(nS)) and all(rc(3, k) < 0 for k in range(nw)) # wk
def rterm(c: Real, a: Real, s: Real, h: Real) -> Real:
    return c * exp(-a * s) * (1 if 0 < c else exp(a * h) - a * h)
def rlo(q: Nat, s: Real, h: Real) -> Real:
    return r0(q) + sum(rterm(rc(q, k), ra(q, k), s, h) for k in range(rn(q))) - h * abs(sum(rc(q, k) * exp(-ra(q, k) * s) * ra(q, k) for k in range(rn(q))))
def rinf(q: Nat) -> Real:
    return r0(q) + sum(min(rc(q, k), 0) * exp(-ra(q, k) * 4294967296) for k in range(rn(q)))
def rtest(q: Nat, s: Real, h: Real) -> Real:
    l = rlo(q, s, h)
    return min(l, (l * (1 / sqrt(s + h) + rlo(3, s, h)) if q == 2 else l * sqrt(s - h) + (epsO if q == 0 else epsH) / sqrt(s + h)) - 1)
def rbad(q: Nat, n: Nat, s: Real, h: Real) -> Nat:
    return 1 if n == 0 else 0 if 0 < rtest(q, s, h) else rbad(q, n - 1, s - h / 2, h / 2) + rbad(q, n - 1, s + h / 2, h / 2)
assert 0.00002 < rinf(0) and 0.00002 < rinf(1) and 0 < rinf(2) and 1 < rinf(2) * rinf(3) # rinf
# Two pointwise inequalities in space
nB = 2 * (nV + nL)
@table(2,nB)
def bc(q: Nat, k: Nat) -> Real:
    return vc(k // 2) if q == 0 else 0 if k // 2 < nV else -vc(k // 2) / va(k // 2)
@table(nB,3)
def bx(k: Nat, d: Nat) -> Real:
    return vx(k // 2, d) if d == 2 else pm(k % 2) * vx(k // 2, d)
@table(2,nB)
def br(q: Nat, k: Nat) -> Real:
    return sqrt((7 + log(bc(q, k) + 1) if 0 < bc(q, k) and 0.2 < va(k // 2) else 14 + log(abs(bc(q, k)) + 0.000001)) / va(k // 2))
@table(2,nB)
def bt(q: Nat, k: Nat) -> Real:
    return min(bc(q, k), 0) * exp(-va(k // 2) * br(q, k) ** 2)
def rnd(x: Real, a: Nat, n: Nat) -> Nat:
    return a if n == 0 else rnd(x, a if x < a + n else a + n, n // 2)
def cei(x: Real) -> Nat:
    y = x * 1024 + 8000000.123
    n = rnd(y, 0, 8388608) + 1
    return n if y < n and 0 < y else 20000000
@table(2,nB,3,2)
def bi(q: Nat, k: Nat, d: Nat, s: Nat) -> Nat:
    return cei(br(q, k) - pm(s) * bx(k, d))
nG = nB // 20
assert nB == 20 * nG # nG
@table(2,nG)
def bg(q: Nat, g: Nat) -> Real:
    return sum(bt(q, 20 * g + k) for k in range(20))
def b0(q: Nat) -> Real:
    return dd if q == 0 else thc
def bS(c: Real, a: Real, x: Real, y: Real, z: Real) -> Real:
    return c * exp(-a * (x * x + y * y + z * z))
def bex(y: Real) -> Real:
    return exp(y) - y
def bC(k: Nat, e: Real, c: Real, a: Real, h: Real, x: Real, y: Real, z: Real) -> Real:
    return min(c, 0) * exp(-a * (max(abs(x) - h, 0) ** 2 + max(abs(y) - h, 0) ** 2 + max(abs(z) - h, 0) ** 2)) if k == 1 else e * (1 - 3 * a * h * h if 0 < c else bex(2 * a * h * (abs(x) + abs(y) + abs(z))))
def blo(q: Nat, h: Real, x: Real, y: Real, z: Real) -> Real:
    @table(3, 2)
    def xi(d: Nat, s: Nat) -> Nat:
        return cei(h + pm(s) * (x if d == 0 else y if d == 1 else z))
    def cs0(k: Nat) -> Nat:
        r = h + br(q, k)
        return 0 if r < abs(y - bx(k, 1)) or r < abs(x - bx(k, 0)) or r < abs(z - bx(k, 2)) else 1 if 1 < 4 * va(k // 2) * h * h else 2
    @table(nB)
    def cs(k: Nat) -> Nat:
        return 0 if xi(1, 0) + bi(q, k, 1, 0) < 16000000 or xi(1, 1) + bi(q, k, 1, 1) < 16000000 or xi(0, 0) + bi(q, k, 0, 0) < 16000000 or xi(0, 1) + bi(q, k, 0, 1) < 16000000 or xi(2, 0) + bi(q, k, 2, 0) < 16000000 or xi(2, 1) + bi(q, k, 2, 1) < 16000000 else cs0(k)
    @table(nB)
    def sl(k: Nat) -> Real:
        return bS(bc(q, k), va(k // 2), x - bx(k, 0), y - bx(k, 1), z - bx(k, 2)) if cs(k) == 2 else 0
    @table(nG)
    def ac(g: Nat) -> Nat:
        return sum(cs(20 * g + k) for k in range(20))
    def gr(d: Nat, w: Real) -> Real:
        return sum(0 if ac(g) == 0 else sum(2 * va((20 * g + k) // 2) * sl(20 * g + k) * (w - bx(20 * g + k, d)) if cs(20 * g + k) == 2 else 0 for k in range(20)) for g in range(nG))
    def cn(k: Nat) -> Real:
        return bt(q, k) if cs(k) == 0 else bC(cs(k), sl(k), bc(q, k), va(k // 2), h, x - bx(k, 0), y - bx(k, 1), z - bx(k, 2))
    return b0(q) + sum(bg(q, g) if ac(g) == 0 else sum(cn(20 * g + k) for k in range(20)) for g in range(nG)) - h * (abs(gr(0, x)) + abs(gr(1, y)) + abs(gr(2, z)))
def bbad(q: Nat, n: Nat, h: Real, x: Real, y: Real, z: Real) -> Nat:
    return 1 if n == 0 else 0 if 0 < blo(q, h, x, y, z) else sum(bbad(q, n - 1, h / 2, x + pm(i) * (h / 2), y + pm(j) * (h / 2), z + pm(k) * (h / 2)) for i in range(2) for j in range(2) for k in range(2))
assert all(0 < b0(q) + sum(bt(q, k) for k in range(nB)) and all(abs(bx(k, d)) + br(q, k) < 2048 for k in range(nB) for d in range(3)) for q in range(2)) # binf
assert all((bbad(w // 4, 50, 1024, pm(w % 2) * 1024, 1024, pm(w // 2 % 2) * 1024) if w < 8 else rbad(w - 8, 120, 2147483648, 2147483648)) == 0 for w in range(11)) # bad
def gg(a: Real, k: Nat, l: Nat, s: Real) -> Real:
    return exp(-a * ((vx(k, 0) - s * vx(l, 0)) ** 2 + (vx(k, 1) - s * vx(l, 1)) ** 2 + (vx(k, 2) - vx(l, 2)) ** 2))
Es = sum(-rc(3, w) * (9 + sum(kr(w, wk(k)) * wq(k) * (kr(w, wk(l)) * wq(l)) * (gg(ra(3, w), nO + nH + k, nO + nH + l, 1) + gg(ra(3, w), nO + nH + k, nO + nH + l, -1)) for k in range(nS) for l in range(nS))) for w in range(nw))
# One-electron integrals over symmetry-adapted functions
def kd(k: Nat, a: Nat, d: Nat) -> Nat:
    return k if a == d else 0
def G0(i: Nat, k: Nat, j: Nat, e: Nat, l: Nat) -> Real:
    return sum(O2(0, pid(i, 0, 0), kd(k, a, 0), pid(j, e, 0), kd(l, b, 0)) * O2(1, pid(i, 0, 1), kd(k, a, 1), pid(j, e, 1), kd(l, b, 1)) * O2(2, pid(i, 0, 2), kd(k, a, 2), pid(j, e, 2), kd(l, b, 2)) for b in range(1 + 2 * l) for a in range(1 + 2 * k))
def Gr(t: Nat, i: Nat, k: Nat, j: Nat, l: Nat) -> Real:
    return 2 * (G0(i, k, j, 0, l) + pm(t) * (sgn(j, 1) * G0(i, k, j, 1, l)))
@table(2 * nV)
def vs(k: Nat) -> Real:
    return vc(k // 2) * sgn(v0 + k // 2, k % 2)
def V0(i: Nat, k: Nat, j: Nat, e: Nat) -> Real:
    return sum(vs(l) * sum(O3(0, pid(i, 0, 0), kd(k, a, 0), pid(j, e, 0), l) * O3(1, pid(i, 0, 1), kd(k, a, 1), pid(j, e, 1), l) * O3(2, pid(i, 0, 2), kd(k, a, 2), pid(j, e, 2), l) for a in range(1 + 2 * k)) for l in range(2 * nV))
def GV(t: Nat, i: Nat, k: Nat, j: Nat) -> Real:
    return 2 * (V0(i, k, j, 0) + pm(t) * (sgn(j, 1) * V0(i, k, j, 1)))
@table(2 * nV,2 * nV,3)
def vq(k: Nat, l: Nat, d: Nat) -> Nat:
    return vpc(d, vid(k, d), vid(l, d))
@table(nV,nV)
def vu(k: Nat, l: Nat) -> Real:
    return (2 - kr(k, l)) * (vc(k) * vc(l))
assert all(sgn(v0 + k, e) == 1 and vid(2 * k + e, 2) == vid(2 * k + 0, 2) for k in range(nV) for e in range(2)) # vu
def Wxy(x: Nat, y: Nat, k: Nat, l: Nat) -> Real:
    return O4x(x, vq(k, l, 0)) * O4y(y, vq(k, l, 1))
def W1(x: Nat, y: Nat, z: Nat) -> Real:
    return sum(vu(k, l) * (Wxy(x, y, 2 * k + 0, 2 * l + 0) + Wxy(x, y, 2 * k + 0, 2 * l + 1) + Wxy(x, y, 2 * k + 1, 2 * l + 0) + Wxy(x, y, 2 * k + 1, 2 * l + 1)) * O4z(z, vq(2 * k + 0, 2 * l + 0, 2)) for k in range(nV) for l in range(k + 1))
def W0(i: Nat, j: Nat, e: Nat) -> Real:
    return W1(tpc(0, pid(i, 0, 0), pid(j, e, 0)), tpc(1, pid(i, 0, 1), pid(j, e, 1)), tpc(2, pid(i, 0, 2), pid(j, e, 2))) if pid(j, 0, 1) <= pid(i, 0, 1) else 0
def W2(t: Nat, i: Nat, j: Nat) -> Real:
    return 2 * (W0(i, j, 0) + pm(t) * (sgn(j, 1) * W0(i, j, 1)))
@table(2,nt,nt)
def S(t: Nat, i: Nat, j: Nat) -> Real:
    return Gr(t, i, 0, j, 0)
def h1(t: Nat, i: Nat, j: Nat) -> Real:
    return tau * Gr(t, i, 1, j, 0) + GV(t, j, 0, i) + da * S(t, i, j)
def h2(t: Nat, i: Nat, j: Nat) -> Real:
    return tau * (tau * Gr(t, i, 1, j, 1) + GV(t, i, 1, j) + GV(t, j, 1, i)) + (W2(t, i, j) if pid(j, 0, 1) <= pid(i, 0, 1) else W2(t, j, i)) + da * (h1(t, i, j) + h1(t, j, i) - da * S(t, i, j))
# The rough one-electron bound
def nr(i: Nat) -> Real: ...
def zs(z: Nat) -> Real:
    return pos(1 if z < n1 else nr(z - n1))
def Up_(t: Nat, w: Nat, i: Nat) -> Real: ...
@table(2,nv,nt)
def Up(t: Nat, w: Nat, i: Nat) -> Real:
    return Up_(t,w,i) * nr(i)
def Zu_(t: Nat, w: Nat, i: Nat) -> Real: ...
@table(2,nv,nt)
def Zu(t: Nat, w: Nat, i: Nat) -> Real:
    return Zu_(t,w,i) * nr(i)
def zc(i: Nat) -> Real: ...
def zi(m: Nat, n: Nat) -> Nat: ...
def zl(m: Nat) -> Nat: ...
def Kc(t: Nat, m: Nat, j: Nat) -> Real: ...
nC = nv + nL
def cl(w: Nat) -> Nat:
    return nt if w < nv else zl(w - nv) + 1
def ci(w: Nat, n: Nat) -> Nat:
    return n if w < nv else v0 + (nV + (w - nv)) if n == 0 else zi(w - nv, n)
def cz(t: Nat, w: Nat, n: Nat, k: Nat) -> Real:
    return (Zu(t, w, n) if k == 0 else Up(t, w, n)) if w < nv else zc(ci(w, n)) if k == 0 else kr(n, 0)
assert all(ci(w, n) < NP for w in range(nC) for n in range(cl(w))) # ci
td = tc / d1
def GT0(x0: Real, x1: Real, x2: Real, x3: Real, u0: Real, u1: Real, u2: Real, u3: Real, z0: Real, z1: Real, z2: Real, z3: Real) -> Real:
    a = z1 + td * z3
    b = z0 + td * z2
    return x0 * u0 * a + (x0 * u1 + x1 * u0) * b + td * ((x0 * u2 + x2 * u0) * z1 + (x0 * u3 + x3 * u0 + x1 * u2 + x2 * u1) * z0)
def GT(i: Nat, j: Nat, e: Nat) -> Real:
    f0 = pid(i, 0, 0)
    g0 = pid(j, e, 0)
    f1 = pid(i, 0, 1)
    g1 = pid(j, e, 1)
    f2 = pid(i, 0, 2)
    g2 = pid(j, e, 2)
    return GT0(O2(0, f0, 0, g0, 0), O2(0, f0, 1, g0, 0), O2(0, f0, 0, g0, 1), O2(0, f0, 1, g0, 1), O2(1, f1, 0, g1, 0), O2(1, f1, 1, g1, 0), O2(1, f1, 0, g1, 1), O2(1, f1, 1, g1, 1), O2(2, f2, 0, g2, 0), O2(2, f2, 1, g2, 0), O2(2, f2, 0, g2, 1), O2(2, f2, 1, g2, 1))
def Gc0(t: Nat, i: Nat, k: Nat, j: Nat, l: Nat) -> Real:
    return (2 * tc * (GT(i, j, 0) + pm(t) * (sgn(j, 1) * GT(i, j, 1))) if l == 0 else -tc * Gr(t, i, 1, j, 0) / d1) if k == 0 else (-tc * Gr(t, i, 0, j, 1) if l == 0 else Gr(t, i, 0, j, 0)) / d1
@table(2,nt,2,nt,2)
def Gc1(t: Nat, i: Nat, k: Nat, j: Nat, l: Nat) -> Real:
    return Gc0(t, i, k, j, l)
def Ec0(t: Nat, w: Nat, i: Nat, k: Nat) -> Real:
    return sum(0 if cz(t, w, n, l) == 0 else cz(t, w, n, l) * (Gc1(t, i, k, ci(w, n), l) if w < nv else Gc0(t, i, k, ci(w, n), l)) for n in range(cl(w)) for l in range(2))
tc2 = 2 * tc
td2 = -2 * tc / d1
te2 = 2 / d1
def Gc2(e: Nat, i: Nat, k: Nat, j: Nat, l: Nat) -> Real:
    return sgn(j, e) * ((tc2 * GT(i, j, e) if l == 0 else td2 * G0(i, 1, j, e, 0)) if k == 0 else td2 * G0(i, 0, j, e, 1) if l == 0 else te2 * G0(i, 0, j, e, 0))
@table(nC,24,2)
def czz(w: Nat, n: Nat, k: Nat) -> Nat:
    return 1 if cl(w) <= n else 0 if cz(0, w, n, k) == 0 else 1
def EcL(e: Nat, w: Nat, i: Nat, k: Nat) -> Real:
    return sum(0 if czz(w, n, l) == 0 else cz(0, w, n, l) * Gc2(e, i, k, ci(w, n), l) for n in range(cl(w)) for l in range(2))
@table(2,nC,nt,2)
def EcM(e: Nat, w: Nat, i: Nat, k: Nat) -> Real:
    return 0 if w < nv else EcL(e, w, i, k)
@table(2,nC,nt,2)
def Ec1(t: Nat, w: Nat, i: Nat, k: Nat) -> Real:
    return Ec0(t, w, i, k) if w < nv else EcM(0, w, i, k) + pm(t) * EcM(1, w, i, k)
@table(2,nC,nC)
def CcL(e: Nat, v: Nat, w: Nat) -> Real:
    return sum(0 if czz(v, n, k) == 0 else cz(0, v, n, k) * EcL(e, w, ci(v, n), k) for n in range(cl(v)) for k in range(2)) if nv <= v and v <= w else 0
@table(2,nC,nC)
def Cc0(t: Nat, v: Nat, w: Nat) -> Real:
    return sum(cz(t, v, n, k) * Ec1(t, w, ci(v, n), k) for n in range(cl(v)) for k in range(2)) if v < nv else CcL(0, v, w) + pm(t) * CcL(1, v, w)
@table(2,nC,nC)
def Cc(t: Nat, v: Nat, w: Nat) -> Real:
    return Cc0(t, v, w) if v <= w else Cc0(t, w, v)
@table(nL)
def cw(m: Nat) -> Real:
    return abs(Lw(m)) / sqrt(pi / va(nV + m)) ** 3 / 2
@table(2,nL,nC)
def Cd(t: Nat, m: Nat, v: Nat) -> Real:
    return sum(Kc(t, m, j) * Cc(t, v, j) for j in range(nv)) + cw(m) * Cc(t, v, nv + m)
def Ce(t: Nat, n: Nat, m: Nat) -> Real:
    return sum(Kc(t, n, j) * Cd(t, m, j) for j in range(nv)) + cw(n) * Cd(t, m, nv + n)
assert all(psd(nL, lambda n, m: kr(m, n) * cw(n) - Ce(t, n, m) - sum(Kc(t, n, j) * Kc(t, m, j) for j in range(nv))) for t in range(2)) # crude
# The sharp one-electron bound
def Cf_(p: Nat, i: Nat) -> Real: ...
@table(M,np)
def Cf(p: Nat, i: Nat) -> Real:
    return Cf_(p,i) * nr(i)
def B0_(t: Nat, a: Nat, p: Nat) -> Real: ...
@table(2,ne,H)
def B0(t: Nat, a: Nat, p: Nat) -> Real:
    return B0_(t,a,p) / nr(a)
def X_(t: Nat, z: Nat, i: Nat) -> Real: ...
@table(2,nz,nt)
def X(t: Nat, z: Nat, i: Nat) -> Real:
    return X_(t,z,i) * nr(i) / zs(z)
def K_(t: Nat, z: Nat, w: Nat) -> Real: ...
@table(2,nz,n1)
def K(t: Nat, z: Nat, w: Nat) -> Real:
    return K_(t,z,w) / zs(z)
def hp(t: Nat, p: Nat, q: Nat) -> Real: ...
def R0_(t: Nat, a: Nat, b: Nat) -> Real: ...
@table(2,ne,ne)
def R0(t: Nat, a: Nat, b: Nat) -> Real:
    return R0_(t,a,b) / nr(a) / nr(b)
@table(2,ne,ne)
def R(t: Nat, a: Nat, b: Nat) -> Real:
    return R0(t, max(a, b), min(a, b))
def Cu(p: Nat, i: Nat) -> Real:
    return Cf(p, i) if i < np else 0
@table(2,nt,nz)
def Wc(t: Nat, i: Nat, w: Nat) -> Real:
    return Cu(2 * w + t, i) if w < H else Up(t, w - H, i) if w < n1 else kr(i, w - n1) - sum(B0(t, w - n1, p) * Cu(2 * p + t, i) for p in range(H))
def XY(t: Nat, z: Nat, i: Nat, k: Nat) -> Real:
    return X(t, z, i) if k == 0 else sum(K(t, z, w) * Wc(t, i, w) for w in range(n1)) + (0 if z < n1 else Wc(t, i, z))
def Gl(t: Nat, i: Nat, k: Nat, j: Nat, l: Nat) -> Real:
    return (h1(t, i, j) + h2(t, i, j) / d2 if l == 0 else -h1(t, i, j) / d2) if k == 0 else (-h1(t, j, i) if l == 0 else S(t, i, j)) / d2
def El(t: Nat, z: Nat, i: Nat, k: Nat) -> Real:
    return sum(XY(t, z, j, l) * Gl(t, i, k, j, l) for j in range(nt) for l in range(2))
@table(2,nv,nt)
def SU(t: Nat, w: Nat, i: Nat) -> Real:
    return sum(Up(t, w, j) * S(t, j, i) for j in range(nt))
@table(2,nz,nv)
def Dv(t: Nat, z: Nat, w: Nat) -> Real:
    return kr(z, H + w) - sum(X(t, z, i) * SU(t, w, i) for i in range(nt))
def Cl(t: Nat, z: Nat, w: Nat) -> Real:
    return sum(XY(t, z, i, k) * El(t, w, i, k) for i in range(nt) for k in range(2))
def Ml(t: Nat, z: Nat, w: Nat) -> Real:
    return (2 * K(t, z, w) if w < n1 else 0) - (hp(t, z, w) if z < H and w < H else 0) + (0 if z < n1 or w < n1 else R(t, z - n1, w - n1))
def Mx(t: Nat, z: Nat, w: Nat) -> Real:
    return Ml(t, z, w) - Cl(t, z, w) - sum(Dv(t, z, j) * Dv(t, w, j) for j in range(nv))
def Ch(t: Nat, z: Nat, j: Nat) -> Real: ...
def Ex(t: Nat, z: Nat, w: Nat) -> Real:
    return (Mx(t, z, w) + Mx(t, w, z)) / 2 - sum(Ch(t, z, j) * Ch(t, w, j) for j in range(nz))
# Local, tabulated copies of the functions above, so that their memory is freed afterwards
def scoped() -> Nat:
    @table(3,nft0,2,nft,2 * nV)
    def O3_s(d: Nat, f: Nat, k: Nat, g: Nat, l: Nat) -> Real:
        return O30(d, f, k, xpc(d, g, vid(l, d))) if f < sz(40 + d) and g < sz(43 + d) else 0
    @table(nt0,nv0)
    def O4x_s(c: Nat, e: Nat) -> Real:
        return O42(0, c, e)
    @table(nt1,nv1)
    def O4y_s(c: Nat, e: Nat) -> Real:
        return O42(1, c, e)
    @table(nt2,nv2)
    def O4z_s(c: Nat, e: Nat) -> Real:
        return O42(2, c, e)
    @table(nt,2,nt,2)
    def V0_s(i: Nat, k: Nat, j: Nat, e: Nat) -> Real:
        return sum(vs(l) * sum(O3_s(0, pid(i, 0, 0), kd(k, a, 0), pid(j, e, 0), l) * O3_s(1, pid(i, 0, 1), kd(k, a, 1), pid(j, e, 1), l) * O3_s(2, pid(i, 0, 2), kd(k, a, 2), pid(j, e, 2), l) for a in range(1 + 2 * k)) for l in range(2 * nV))
    def GV_s(t: Nat, i: Nat, k: Nat, j: Nat) -> Real:
        return 2 * (V0_s(i, k, j, 0) + pm(t) * (sgn(j, 1) * V0_s(i, k, j, 1)))
    def Wxy_s(x: Nat, y: Nat, k: Nat, l: Nat) -> Real:
        return O4x_s(x, vq(k, l, 0)) * O4y_s(y, vq(k, l, 1))
    def W1_s(x: Nat, y: Nat, z: Nat) -> Real:
        return sum(vu(k, l) * (Wxy_s(x, y, 2 * k + 0, 2 * l + 0) + Wxy_s(x, y, 2 * k + 0, 2 * l + 1) + Wxy_s(x, y, 2 * k + 1, 2 * l + 0) + Wxy_s(x, y, 2 * k + 1, 2 * l + 1)) * O4z_s(z, vq(2 * k + 0, 2 * l + 0, 2)) for k in range(nV) for l in range(k + 1))
    @table(nt,nt,2)
    def W0_s(i: Nat, j: Nat, e: Nat) -> Real:
        return W1_s(tpc(0, pid(i, 0, 0), pid(j, e, 0)), tpc(1, pid(i, 0, 1), pid(j, e, 1)), tpc(2, pid(i, 0, 2), pid(j, e, 2))) if pid(j, 0, 1) <= pid(i, 0, 1) else 0
    def W2_s(t: Nat, i: Nat, j: Nat) -> Real:
        return 2 * (W0_s(i, j, 0) + pm(t) * (sgn(j, 1) * W0_s(i, j, 1)))
    @table(2,nt,nt)
    def h1_s(t: Nat, i: Nat, j: Nat) -> Real:
        return tau * Gr(t, i, 1, j, 0) + GV_s(t, j, 0, i) + da * S(t, i, j)
    def h2_s(t: Nat, i: Nat, j: Nat) -> Real:
        return tau * (tau * Gr(t, i, 1, j, 1) + GV_s(t, i, 1, j) + GV_s(t, j, 1, i)) + (W2_s(t, i, j) if pid(j, 0, 1) <= pid(i, 0, 1) else W2_s(t, j, i)) + da * (h1_s(t, i, j) + h1_s(t, j, i) - da * S(t, i, j))
    @table(2,nz,nt,2)
    def XY_s(t: Nat, z: Nat, i: Nat, k: Nat) -> Real:
        return X(t, z, i) if k == 0 else sum(K(t, z, w) * Wc(t, i, w) for w in range(n1)) + (0 if z < n1 else Wc(t, i, z))
    @table(2,nt,2,nt,2)
    def Gl_s(t: Nat, i: Nat, k: Nat, j: Nat, l: Nat) -> Real:
        return (h1_s(t, i, j) + h2_s(t, i, j) / d2 if l == 0 else -h1_s(t, i, j) / d2) if k == 0 else (-h1_s(t, j, i) if l == 0 else S(t, i, j)) / d2
    @table(2,nz,nt,2)
    def El_s(t: Nat, z: Nat, i: Nat, k: Nat) -> Real:
        return sum(XY_s(t, z, j, l) * Gl_s(t, i, k, j, l) for j in range(nt) for l in range(2))
    def Cl_s(t: Nat, z: Nat, w: Nat) -> Real:
        return sum(XY_s(t, z, i, k) * El_s(t, w, i, k) for i in range(nt) for k in range(2))
    @table(2,nz,nz)
    def Mx_s(t: Nat, z: Nat, w: Nat) -> Real:
        return Ml(t, z, w) - Cl_s(t, z, w) - sum(Dv(t, z, j) * Dv(t, w, j) for j in range(nv))
    @table(2,nz,nz)
    def Ex_s(t: Nat, z: Nat, w: Nat) -> Real:
        return (Mx_s(t, z, w) + Mx_s(t, w, z)) / 2 - sum(Ch(t, z, j) * Ch(t, w, j) for j in range(nz))
    return 1 if all(sum(abs(Ex_s(t, z, w)) * zs(w) for w in range(nz)) <= 2 * Ex_s(t, z, z) * zs(z) for t in range(2) for z in range(nz)) else 0
assert scoped() == 1 # leh
assert all(psd(ne, lambda a, b: R(t, a, b) - (1 / real(10) ** 50 if a == b else 0)) for t in range(2)) # R
@table(2,H,ne)
def SC(t: Nat, p: Nat, i: Nat) -> Real:
    return sum(Cf(2 * p + t, j) * S(t, i, j) for j in range(np))
@table(2,H,H)
def Su(t: Nat, p: Nat, q: Nat) -> Real:
    return sum(Cf(2 * p + t, i) * SC(t, q, i) for i in range(np))
assert all(psd(H, lambda p, q: kr(p, q) - Su(t, p, q)) for t in range(2)) # sub
# Two-electron integrals. Only the one-dimensional integrals marked in `use` are stored; the others would be computed on demand
def kt(k: Nat) -> Real:
    return 0 if k == 0 else ra(2, k - 1)
@table(nk + 1)
def kc(k: Nat) -> Real:
    return r0(2) if k == 0 else rc(2, k - 1)
@table(3,nce,nk + 1)
def ca(d: Nat, c: Nat, k: Nat) -> Real:
    return epa(d, c) * kt(k) / (epa(d, c) + kt(k))
@table(3,nce,nk + 1,13)
def cE(d: Nat, c: Nat, k: Nat, u: Nat) -> Real:
    a = epa(d, c) + kt(k)
    return sqrt(pi / a) * (kt(k) / a) ** u * sum(epE(d, c, u + j) * ch(u + j, u) * (0 if j % 2 == 1 else dfac(j) * (1 / a / 2) ** (j // 2)) for j in range(epn(d, c) + 1 - u))
def O50(d: Nat, c: Nat, e: Nat, k: Nat) -> Real:
    ga = epa(d, c)
    ha = ca(d, e, k)
    gn = epn(d, c)
    hn = epn(d, e)
    rr = 1 / (ga + ha)
    ds = epC(d, e) - epC(d, c)
    xx = ha * rr * ds
    yy = xx - ds
    vv = rr / 2
    @table(gn + 1)
    def px(j: Nat) -> Real:
        return xx ** j
    @table(hn + 1)
    def py(j: Nat) -> Real:
        return yy ** j
    @table(gn + hn + 1)
    def mm(j: Nat) -> Real:
        return 0 if j % 2 == 1 else dfac(j) * vv ** (j // 2)
    @table(hn + 1)
    def hs(u: Nat) -> Real:
        return sum(cE(d, e, k, u + j) * ch(u + j, u) * py(j) for j in range(hn + 1 - u))
    return sqrt(pi * rr) * exp(-ga * xx * ds) * sum(sum(epE(d, c, u + j) * ch(u + j, u) * px(j) for j in range(gn + 1 - u)) * sum(hs(v) * mm(u + v) for v in range(hn + 1)) for u in range(gn + 1))

def cF(d: Nat, c: Nat, k: Nat, v: Nat, u: Nat) -> Real:
    return cE(d, c, k, v) * ch(v, u)
def chn(d: Nat, c: Nat, k: Nat, u: Nat, n: Nat, v: Nat, x: Real) -> Real:
    return cF(d, c, k, v, u) if n == 0 else cF(d, c, k, v, u) + x * chn(d, c, k, u, n - 1, v + 1, x)
def O51(d: Nat, c: Nat, e: Nat, k: Nat) -> Real:
    gn = epn(d, c)
    hn = epn(d, e)
    rr = 1 / (epa(d, c) + ca(d, e, k))
    ds = epC(d, e) - epC(d, c)
    xx = ca(d, e, k) * rr * ds
    yy = xx - ds
    @table((gn + hn) // 2 + 1)
    def mm(j: Nat) -> Real:
        return df2(2 * j) * rr ** j
    @table(hn + 1)
    def hs(u: Nat) -> Real:
        return chn(d, e, k, u, hn - u, u, yy)
    return sqrt(PI * rr) * exp(-epa(d, c) * xx * ds) * sum(ehn(d, c, u, gn - u, u, xx) * sum(0 if (u + v) % 2 == 1 else hs(v) * mm((u + v) // 2) for v in range(hn + 1)) for u in range(gn + 1))
def use(w: Nat) -> Nat: ...
nkey = 3 * nce0 * nce
@table(nkey + 1)
def slot(w: Nat) -> Nat:
    return 0 if w == 0 else slot(w - 1) + use((w - 1) // 8) // 2 ** ((w - 1) % 8) % 2
def find(s: Nat, a: Nat, n: Nat) -> Nat:
    return a if n == 0 else find(s, a + 2 ** (n - 1) if slot(min(nkey, a + 2 ** (n - 1))) <= s else a, n - 1)
@table(slot(nkey))
def unslot(s: Nat) -> Nat:
    return find(s, 0, 28)
def O5k(w: Nat, k: Nat) -> Real:
    return O51(w // nce % 3, w // nce // 3, w % nce, k)
@table(slot(nkey),nk + 1)
def O5(s: Nat, k: Nat) -> Real:
    return O5k(unslot(s), k)
def odd(d: Nat, c: Nat, e: Nat) -> Nat:
    return 1 if (epn(d, c) + epn(d, e)) % 2 == 1 and fc(d, erep(d, c, 0)) == 1000000 and fc(d, erep(d, c, 1)) == 1000000 and fc(d, erep(d, e, 0)) == 1000000 and fc(d, erep(d, e, 1)) == 1000000 else 0
@table(slot(nkey))
def tag(s: Nat) -> Nat:
    w = unslot(s)
    return 2 * w + (1 if odd(w // nce % 3, w // nce // 3, w % nce) == 1 and sum(abs(O5(s, k)) for k in range(nk + 1)) == 0 else 0)
def eri0(x: Nat, y: Nat, z: Nat) -> Real:
    a = slot(x)
    b = slot(y)
    c = slot(z)
    return 0 if tag(a) == 2 * x + 1 or tag(c) == 2 * z + 1 else sum(kc(k) * (O5(a, k) * O5(b, k) * O5(c, k)) for k in range(nk + 1)) if tag(a) // 2 == x and tag(b) // 2 == y and tag(c) // 2 == z else sum(kc(k) * (O5k(x, k) * O5k(y, k) * O5k(z, k)) for k in range(nk + 1))
def key(d: Nat, a: Nat, b: Nat, e: Nat, p: Nat, f: Nat, q: Nat, g: Nat) -> Nat:
    return (epc(d, pid(a, 0, d), pid(p, f, d)) * 3 + d) * nce + epc(d, pid(b, e, d), pid(q, g, d))
assert all(epc(d, pid(i, f, d), pid(j, e, d)) < nce for i in range(ne) for f in range(2) for j in range(ne) for e in range(2) for d in range(3)) # nce
def la(m: Nat) -> Nat: ...
def lb(m: Nat) -> Nat: ...
def lE(m: Nat) -> Nat: ...
def li(a: Nat, b: Nat, e: Nat) -> Nat: ...
assert all(la(m) < ne and lb(m) < ne and lE(m) < 2 and li(la(m), lb(m), lE(m)) == m for m in range(nm)) # l1
assert all(nm <= li(a, b, e) or (la(li(a, b, e)) == a and lb(li(a, b, e)) == b and lE(li(a, b, e)) == e) for a in range(ne) for b in range(ne) for e in range(2)) # l2
assert all(a < b or li(a, b, e) < nm for a in range(np) for b in range(np) for e in range(2)) # l3
def eri(m: Nat, p: Nat, f: Nat, q: Nat, g: Nat) -> Real:
    return sgn(lb(m), lE(m)) * sgn(p, f) * sgn(q, g) * eri0(key(0, la(m), lb(m), lE(m), p, f, q, g), key(1, la(m), lb(m), lE(m), p, f, q, g), key(2, la(m), lb(m), lE(m), p, f, q, g))
def K0(t: Nat, s: Nat, m: Nat, n: Nat) -> Real:
    return eri(m, la(n), 0, lb(n), lE(n)) + pm(t) * eri(m, la(n), 1, lb(n), 1 - lE(n)) if s == 0 else eri(m, lb(n), lE(n), la(n), 0) + pm(t) * eri(m, lb(n), 1 - lE(n), la(n), 1)
@table(nm // 2 + 1,nm + 1,2,2)
def K1(m: Nat, n: Nat, t: Nat, s: Nat) -> Real:
    return K0(t, s, m, n) if n <= m else K0(t, s, nm - 1 - m, nm - n)
def fm(m: Nat) -> Nat:
    return m if 2 * m < nm else nm - 1 - m
def fo(m: Nat, n: Nat) -> Nat:
    return n if 2 * m < nm else nm - n
def Y0_(i: Nat, j: Nat, m: Nat) -> Real: ...
@table(9,9,nm)
def Y0(i: Nat, j: Nat, m: Nat) -> Real:
    return Y0_(i,j,m) * nr(la(m)) * nr(lb(m))
@table(9,9,nm)
def Y(i: Nat, j: Nat, m: Nat) -> Real:
    return Y0(i, j, m) if i == j else Y0(i, j, m) - Y0(j, i, m) if j < i else Y0(j, i, m) + Y0(i, j, m)
def Ks(t: Nat, s: Nat, m: Nat, n: Nat) -> Real:
    return K1(fm(max(m, n)), fo(max(m, n), min(m, n)), t, s)
def KY(t: Nat, s: Nat, a: Nat, b: Nat) -> Real:
    return K1(a, b, t, 0) + K1(a, b, t, 1) if s == 0 else K1(a, b, t, 0) - K1(a, b, t, 1)
def lp(m: Nat) -> Nat: ...
@table(nm,nm)
def kz(m: Nat, n: Nat) -> Nat:
    return 0 if lp(m) < 4 and lp(n) < 4 and lp(m) != lp(n) and sum(abs(Ks(t, s, m, n)) for t in range(2) for s in range(2)) == 0 else 1
def KH1(m: Nat, i: Nat, j: Nat, n: Nat) -> Real:
    return (0 if kz(m, n) == 0 else KY((i + j) % 2, j - i, fm(max(m, n)), fo(max(m, n), min(m, n))) * Y0(i, j, n))
@table(nm,nm // 512 + 1,9,9)
def KH0(m: Nat, g: Nat, i: Nat, j: Nat) -> Real:
    return sum(KH1(m, i, j, 512 * g + k) if 512 * g + k < nm else 0 for k in range(512))
@table(nm,9,9)
def KH(m: Nat, i: Nat, j: Nat) -> Real:
    return sum(KH0(m, g, i, j) for g in range(nm // 512 + 1))
@table(nm,9,9)
def KJ(m: Nat, i: Nat, j: Nat) -> Real:
    return KH(m, i, j) if i == j else KH(m, i, j) - KH(m, j, i) if j < i else KH(m, j, i) + KH(m, i, j)
@table(9,9,9,9)
def AJ(i: Nat, j: Nat, k: Nat, l: Nat) -> Real:
    return 2 * sum(Y(i, j, m) * KJ(m, k, l) + Y(j, i, m) * KJ(m, l, k) for m in range(nm))
n0 = np * (np + 1)
def T0(m: Nat, t: Nat, c: Nat, d: Nat, e: Nat) -> Real:
    return Ks(t, 0, m, li(c, d, e)) if d <= c else pm(t * e) * Ks(t, 1, m, li(d, c, e))
@table(n0,2,2,np,np)
def U1(m: Nat, t: Nat, u: Nat, c: Nat, d: Nat) -> Real:
    return T0(m, t, c, d, 0) + pm(u) * T0(m, t, c, d, 1)
@table(n0,2,M,np)
def T2(m: Nat, t: Nat, s: Nat, c: Nat) -> Real:
    return sum(Cf(s, d) * U1(m, t, s % 2, c, d) for d in range(np))
@table(M,M,n0)
def KN0(r: Nat, s: Nat, m: Nat) -> Real:
    return sum(Cf(r, c) * T2(m, (r + s) % 2, s, c) for c in range(np))
def KN(w: Nat, r: Nat, s: Nat, m: Nat) -> Real:
    return KN0(r, s, m) if w == 0 else KJ(m, r, s)
def T3(w: Nat, r: Nat, s: Nat, c: Nat, d: Nat, e: Nat) -> Real:
    return KN(w, r, s, li(c, d, e)) if d <= c else pm((r + s) % 2 * e) * KN(w, s, r, li(d, c, e))
def T4(w: Nat, r: Nat, s: Nat, u: Nat, c: Nat, d: Nat) -> Real:
    return T3(w, r, s, c, d, 0) + pm(u) * T3(w, r, s, c, d, 1)
@table(M,M,2,np,np)
def T4N(r: Nat, s: Nat, u: Nat, c: Nat, d: Nat) -> Real:
    return T4(0, r, s, u, c, d)
def T5(w: Nat, r: Nat, s: Nat, q: Nat, c: Nat) -> Real:
    return sum(Cf(q, d) * (T4N(r, s, q % 2, c, d) if w == 0 else T4(w, r, s, q % 2, c, d)) for d in range(np))
@table(M,M,M,np)
def T5N(r: Nat, s: Nat, q: Nat, c: Nat) -> Real:
    return T5(0, r, s, q, c)
@table(9,9,M,np)
def T5J(r: Nat, s: Nat, q: Nat, c: Nat) -> Real:
    return T5(1, r, s, q, c)
def T6(w: Nat, p: Nat, q: Nat, r: Nat, s: Nat) -> Real:
    return 2 * sum(Cf(p, c) * (T5N(r, s, q, c) if w == 0 else T5J(r, s, q, c)) for c in range(np)) if (p + q) % 2 == (r + s) % 2 else 0
# The coupling to the functions outside the active space
@table(2,M,ne)
def B(t: Nat, p: Nat, a: Nat) -> Real:
    return B0(t, a, p // 2) if p % 2 == t else 0
def y0(i: Nat, j: Nat, a: Nat, b: Nat, e: Nat) -> Real:
    return Y(i, j, li(a, b, e)) if li(a, b, e) < nm else 0
def y1(u: Nat, i: Nat, j: Nat, a: Nat, b: Nat) -> Real:
    return (y0(i, j, a, b, 0) + pm(u) * y0(i, j, a, b, 1)) / 2
def tb(t: Nat, i: Nat, j: Nat) -> Nat:
    return (t + i + j) % 2
@table(2,9,9,ne,ne)
def ys(t: Nat, i: Nat, j: Nat, a: Nat, b: Nat) -> Real:
    return y1(tb(t, i, j), i, j, a, b) + y1(t, j, i, b, a)
@table(ne,ne)
def yz(a: Nat, b: Nat) -> Nat:
    return 0 if nm <= li(a, b, 0) and nm <= li(a, b, 1) and nm <= li(b, a, 0) and nm <= li(b, a, 1) else 1
@table(ne,ne + 1)
def yp(b: Nat, c: Nat) -> Nat:
    return sum(yz(b, a) for a in range(c))
@table(ne,ne)
def yl(b: Nat, n: Nat) -> Nat:
    return sum(1 if yp(b, c + 1) <= n else 0 for c in range(ne)) % ne
assert all(sum(1 if yl(b, n) == c else 0 for n in range(yp(b, ne))) == yz(b, c) for b in range(ne) for c in range(ne)) # yl
@table(2,9,9,ne,ne)
def Ry(t: Nat, i: Nat, j: Nat, b: Nat, a: Nat) -> Real:
    return sum(ys(t, i, j, yl(b, n), b) * R(t, a, yl(b, n)) for n in range(yp(b, ne)))
@table(2,ne,H)
def Sb(t: Nat, b: Nat, p: Nat) -> Real:
    return SC(t, p, b) + sum(B0(t, b, q) * Su(t, p, q) for q in range(H))
@table(2,ne,ne)
def Sh(t: Nat, a: Nat, b: Nat) -> Real:
    return (S(t, a, b) + sum(B0(t, b, p) * SC(t, p, a) for p in range(H)) + sum(B0(t, a, p) * Sb(t, b, p) for p in range(H))) / 4
@table(2,9,9,ne,ne)
def SRy(t: Nat, i: Nat, j: Nat, a: Nat, b: Nat) -> Real:
    return 0 if yz(b, a) == 0 else sum(Ry(t, i, j, c, a) * Sh(tb(t, i, j), b, c) for c in range(ne))
@table(2,9,9,9,9)
def GG(t: Nat, i: Nat, j: Nat, k: Nat, l: Nat) -> Real:
    return sum(ys(t, i, j, a, b) * SRy(t, k, l, a, b) if yz(b, a) != 0 else 0 for a in range(ne) for b in range(ne)) if tb(t, i, j) == tb(t, k, l) else 0
def Om0(t: Nat, i: Nat, j: Nat, b: Nat, c: Nat, a: Nat) -> Real:
    return ys(t, i, j, a, b) * (2 * Ry(t, i, j, c, a) - Ry(t, j, i, c, a))
def Om2(u: Nat, t: Nat, i: Nat, j: Nat, b: Nat, c: Nat, a: Nat) -> Real:
    return ys(u, j, i, b, a) * (Ry(t, i, j, c, a) + Ry(t, i, j, c, a) - Ry(t, j, i, c, a))
@table(2,ne,ne)
def Om1(u: Nat, c: Nat, b: Nat) -> Real:
    return sum(Om2(u, tb(u, i, j), i, j, b, c, yl(b, n)) for i in range(9) for j in range(9) for n in range(yp(b, ne))) / 4
def Omg(u: Nat, b: Nat, c: Nat) -> Real:
    return Om1(u, c, b)
@table(2,ne,ne)
def OR(u: Nat, d: Nat, b: Nat) -> Real:
    return sum(Omg(u, b, c) * R(u, c, d) for c in range(ne))
assert all(psd(ne, lambda a, d: tht * R(u, a, d) - sum(R(u, b, a) * OR(u, d, b) for b in range(ne))) for u in range(2)) # Om
@table(2,9,9,M,ne)
def xP(t: Nat, i: Nat, j: Nat, p: Nat, a: Nat) -> Real:
    return sum(ys(t, i, j, a, b) * B(tb(t, i, j), p, b) for b in range(ne)) if p % 2 == tb(t, i, j) else 0
@table(2,9,9,M,ne)
def Rx(t: Nat, i: Nat, j: Nat, p: Nat, a: Nat) -> Real:
    return sum(R(t, a, b) * xP(t, i, j, p, b) for b in range(ne)) if p % 2 == tb(t, i, j) else 0
@table(M,M,9,9)
def ZZ(p: Nat, q: Nat, i: Nat, j: Nat) -> Real:
    return sum(B(t, p, a) * xP(t, i, j, q, a) for t in range(2) for a in range(ne))
def TT(i: Nat, j: Nat, k: Nat, l: Nat, p: Nat, q: Nat) -> Real:
    return sum(sum(xP(t, i, j, p, a) * Rx(t, k, l, q, a) for a in range(ne)) if p % 2 == tb(t, i, j) and q % 2 == tb(t, k, l) else 0 for t in range(2))
@table(M,M)
def F0(p: Nat, q: Nat) -> Real:
    return sum(2 * TT(i, j, i, j, p, q) - TT(i, j, j, i, p, q) for i in range(9) for j in range(9))
@table(M,M,9,9)
def F1(p: Nat, q: Nat, j: Nat, l: Nat) -> Real:
    return sum(2 * TT(m, j, m, l, p, q) - TT(m, j, l, m, p, q) - TT(j, m, m, l, p, q) for m in range(9))
@table(M,M,9,9)
def F2(p: Nat, q: Nat, j: Nat, l: Nat) -> Real:
    return sum(TT(j, m, l, m, p, q) for m in range(9))
# The sum of squares in the active space. Whole numbers are stored with an offset
def LL(w: Nat, I: Nat, k: Nat) -> Nat: ...
def Ls(w: Nat, I: Nat) -> Real: ...
def Lc(t: Nat, k: Nat) -> Real: ...
def rk(w: Nat) -> Nat: ...
def L1(w: Nat, p: Nat, k: Nat) -> Real: ...
@table(6,nb)
def LS(w: Nat, I: Nat) -> Nat:
    return sum(LL(w, I, k) for k in range(rk(w)))
@table(6,nb,nb)
def LP(w: Nat, I: Nat, J: Nat) -> Nat:
    return sum(LL(w, I, k) * LL(w, J, k) for k in range(rk(w))) if J <= I else 0
def ix(p: Nat, q: Nat) -> Nat:
    return p * H + q // 2
def Z0(w: Nat, I: Nat, J: Nat) -> Real:
    return Ls(w, I) * Ls(w, J) * (real((LP(w, I, J) if J <= I else LP(w, J, I)) + rk(w) * 1073741824) - 32768 * (LS(w, I) + LS(w, J)))
def Z(w: Nat, p: Nat, q: Nat, r: Nat, s: Nat) -> Real:
    return Z0(2 * w + (p + q) % 2, ix(p, q), ix(r, s)) if (p + q) % 2 == (r + s) % 2 else 0
def Zc(p: Nat, q: Nat) -> Real:
    return sum(Lc((p + q) % 2, k) * (Ls((p + q) % 2, ix(p, q)) * (real(LL((p + q) % 2, ix(p, q), k)) - 32768)) for k in range(rk((p + q) % 2)))
@table(3,M,M)
def Z1(w: Nat, p: Nat, q: Nat) -> Real:
    return sum(L1(w, p, k) * L1(w, q, k) for k in range(M))
@table(3)
def Zt(w: Nat) -> Real:
    return sum(Z1(w, p, p) for p in range(M))
@table(M,M)
def ZQ(p: Nat, q: Nat) -> Real:
    return sum(2 * Z(2, m, p, m, q) + 2 * Z(2, p, m, q, m) - Z(2, m, p, q, m) - Z(2, p, m, m, q) for m in range(M))
C0 = sum(Lc(t, k) * Lc(t, k) for t in range(2) for k in range(rk(t))) + sum(ZQ(p, p) for p in range(M)) + 36 * Zt(1) + 2 * Zt(2)
def C1(p: Nat, q: Nat) -> Real:
    return 2 * Zc(p, q) + sum(Z(0, m, p, m, q) for m in range(M)) + 3 * sum(Z(1, m, p, m, q) for m in range(M)) - ZQ(p, q) + 17 * (Z1(0, p, q) - Z1(1, p, q)) - 2 * Zt(1) * kr(p, q) - Z1(2, p, q)
def Cb(p: Nat, q: Nat, r: Nat, s: Nat) -> Real:
    return Z(0, r, p, q, s) - Z(1, r, p, q, s) - 2 * Z(1, s, p, q, r) + Z(2, p, q, r, s) + kr(q, s) * (Z1(1, p, r) - Z1(0, p, r))
assert psd(M, lambda p, q: (hp(p % 2, p // 2, q // 2) if p % 2 == q % 2 else 0) - (1 + 2 * me + mf) / mm2 * F0(p, q) - C1(p, q)) # one
def C3(p: Nat, q: Nat, r: Nat, s: Nat) -> Real:
    return ((GG(0, p, q, r, s) + GG(1, p, q, r, s) if r < 9 and s < 9 else 0) if p < 9 and q < 9 else 0) + (1 + me) * ((F1(p, s, r, q) if r < 9 and q < 9 else 0) - (F2(p, r, s, q) if s < 9 and q < 9 else 0))
im = 1 / mm2
def C4(p: Nat, q: Nat, r: Nat, s: Nat) -> Real:
    return Cb(p, q, r, s) + im * C3(p, q, r, s) - (ZZ(p, q, r, s) if r < 9 and s < 9 else 0)
assert all((p + q) % 2 == (r + s) % 2 or C4(p, q, r, s) == 0 for p in range(M) for q in range(M) for r in range(M) for s in range(M)) # par
def pI(I: Nat) -> Nat:
    return I // H
def iq(t: Nat, I: Nat) -> Nat:
    return 2 * (I % H) + (I // H + t) % 2
def Ah(p: Nat, q: Nat, r: Nat, s: Nat) -> Real:
    return (AJ(p, q, r, s) if (p + q) % 2 == (r + s) % 2 else 0) + 0.00002 * (kr(p, r) * kr(q, s))
def C5(p: Nat, q: Nat, r: Nat, s: Nat) -> Real:
    return C4(p, q, r, s) + C4(q, p, s, r) + ((Ah(p, q, r, s) if r < 9 and s < 9 else 0) if p < 9 and q < 9 else 0)
@table(2,nb,nb)
def XX(t: Nat, I: Nat, J: Nat) -> Real:
    return C5(pI(I), iq(t, I), pI(J), iq(t, J))
@table(2,nb,nb)
def Nm(t: Nat, I: Nat, J: Nat) -> Real:
    return T6(0, pI(I), iq(t, I), pI(J), iq(t, J)) if J <= I else 0
# Rounded upper bounds N' and X' for the two matrices, and the check that X' lies below the inverse of N'
@table(2,nb)
def Ds(t: Nat, I: Nat) -> Real:
    return pos(1 / sqrt(Nm(t, I, I)))
def hint(k: Nat, t: Nat, I: Nat, J: Nat) -> Nat: ...
def off(k: Nat, t: Nat, I: Nat, J: Nat) -> Real:
    return 33554432.7487 if hint(k, t, I, J // 8) // 2 ** (J % 8) % 2 == 1 else 33554432.2487
@table(2,nb,nb)
def Ni0(t: Nat, I: Nat, J: Nat) -> Nat:
    return rnd(Nm(t, I, J) * Ds(t, I) * Ds(t, J) * sN + off(0, t, I, J), 0, 33554432) + (45 if I == J else 0) if J <= I else 0
@table(2,nb,nb)
def Xi0(t: Nat, I: Nat, J: Nat) -> Nat:
    return rnd((XX(t, I, J) + XX(t, J, I)) / (2 * Ds(t, I) * Ds(t, J)) * sX + off(1, t, I, J), 0, 33554432) + (45 if I == J else 0) if J <= I else 0
@table(2,nb,nb)
def Ni(t: Nat, I: Nat, J: Nat) -> Nat:
    return Ni0(t, max(I, J), min(I, J))
@table(2,nb,nb)
def Xi(t: Nat, I: Nat, J: Nat) -> Nat:
    return Xi0(t, max(I, J), min(I, J))
def Nr(t: Nat, I: Nat, J: Nat) -> Real:
    return real(Ni(t, I, J)) - 33554432
def Xr(t: Nat, I: Nat, J: Nat) -> Real:
    return real(Xi(t, I, J)) - 33554432
assert all(psd(nb + 81, lambda I, J: (Nr(t, I, J) / (sN * Ds(t, I) * Ds(t, J)) - (Nm(t, I, J) if J <= I else Nm(t, J, I)) if J < nb else -2 * T6(1, pI(I), iq(t, I), (J - nb) // 9, (J - nb) % 9)) if I < nb else 0 if J < nb else kr(J - nb, I - nb) * 0.00001) for t in range(2)) # N
assert all(psd(nb, lambda I, J: Xr(t, I, J) * Ds(t, I) * Ds(t, J) / sX - XX(t, I, J)) for t in range(2)) # X
@table(2,nb)
def NS(t: Nat, I: Nat) -> Nat:
    return sum(Ni(t, I, k) for k in range(nb))
@table(2,nb)
def XS(t: Nat, I: Nat) -> Nat:
    return sum(Xi(t, I, k) for k in range(nb))
@table(2,nb,nb)
def Yi(t: Nat, J: Nat, I: Nat) -> Nat:
    return sum(Xi(t, I, k) * Ni(t, J, k) for k in range(nb)) + (nb + 2) * 1125899906842624 - 33554432 * (XS(t, I) + NS(t, J))
assert all(0 < Yi(t, J, I) for t in range(2) for J in range(nb) for I in range(nb)) and 0 < sN and 0 < sX # Yi
@table(2,nb)
def YS(t: Nat, J: Nat) -> Real:
    return sum(real(Yi(t, J, k)) for k in range(nb))
def NXN(t: Nat, I: Nat, J: Nat) -> Real:
    return real(sum(Ni(t, I, k) * (Yi(t, J, k) // 67108864) for k in range(nb))) * 67108864 + sum(Ni(t, I, k) * (Yi(t, J, k) % 67108864) for k in range(nb)) - 33554432 * YS(t, J) - 2251799813685248 * (real(NS(t, I)) - 33554432 * nb)
assert all(psd(nb, lambda I, J: (2 - kr(I, J)) * (Nr(t, I, J) - NXN(t, I, J) / (sN * sX) - kr(I, J)) if J <= I else 0) for t in range(2)) # NXN
Enuc = 64 / sqrt(7.53282916) + 16 / sqrt(3.30317396) + 16 / sqrt(12.56839464) + 1 / sqrt(20.2549826)
Eel = -C0 - 18 * (da + d2 + 16 * r0(0) + 2 * r0(1)) - Es - 153 * r0(3)
assert Eel < 0 and -153.3594 < show(Eel + Enuc) # fin
```

The certificate's arrays, by value or by size: zl: 1242; zi: 1242 × 19; zc: 9704; fa0: 3 × 2338; fc: 3 × 2338; fn: 3 × 2338; pid0: 9704 × 2 × 3; tpc: 3 × 323 × 323; trep: 3 × 24708 × 2; vpc: 3 × 419 × 419; vrep: 3 × 4656 × 2; xpc: 3 × 419 × 419; xrep: 3 × 31008 × 2; epc: 3 × 200 × 200; erep: 3 × 2341 × 2; use: 1628459; la: 5121; lb: 5121; lE: 5121; li: 165 × 165 × 2; lp: 5121; rc: 4 × 24; ra0: 4 × 40; r0 = [0.0052487999545548685, 0.007633407724000126, 325.26316804710257, 0.005002528694289202]; wk = [0, 1, 2, 3, 3, 3, 4, 4, 4, 4, 4]; wq: 11; Lw: 1242; Ch: 2 × 288 × 288; nr: 800; Up_: 2 × 91 × 800; Zu_: 2 × 91 × 800; Kc: 2 × 1242 × 91; Cf_: 64 × 63; B0_: 2 × 165 × 32; X_: 2 × 288 × 800; K_: 2 × 288 × 123; hp: 2 × 32 × 32; R0_: 2 × 165 × 165; Y0_: 9 × 9 × 5121; rk = [520, 520, 519, 520, 65, 69]; LL: 6 × 2048 × 520; Ls: 6 × 2048; Lc: 2 × 520; L1: 3 × 64 × 64; sz: 52; pr: 13; hint: 2 × 2 × 2048 × 256.

The calls to `show` printed:

```text
[-153.3593379452841192617241 +/- 1.05e-15]
```

## Proof

Comments that start with `-->` or `/->` are Lean's own output: what is new in the first goal and its hypotheses before the next tactic, apart from very long entries. In them, … is a subterm that hasn't changed since that goal or hypothesis was last shown.

```lean
/-!
Outline of the proof.

* The repulsion is split as `1/r ≥ w(r) + 1/k(r) - const`, with `w` and `k` sums of Gaussians.
  The long-range part `w` is positive definite and is linearised (`onsager`, `point`).
  The nuclear attraction is bounded by Gaussians and Hardy's inequality (`hardy`, `final`).
* The one-electron operator is bounded below by a finite-rank form: roughly by Gaussian Poincaré
  inequalities (`crude`), and then sharply by a Lehmann-type residual argument (`sharp`).
* The short-range part is bounded below by `1/k ≥ 2G - kG²` for explicit pair functions `G` (`two`).
* The part of `G` outside the active orbitals is controlled by a cubic (T2) square (`t2R`).
* What remains is a sum of squares (the P, Q and G conditions) in the active orbitals (`sos`, `total`).
-/
noncomputable section
open MeasureTheory Finset
namespace P
section
variable {X Y : Type} [TopologicalSpace X] [TopologicalSpace Y]
def BC (f : X → ℝ) : Prop := Continuous f ∧ ∃ C, ∀ x, |f x| ≤ C
lemma BC.const (c : ℝ) : BC (fun _ : X => c) := ⟨continuous_const, |c|, fun _ => le_rfl⟩
lemma BC.add {f g : X → ℝ} : BC f → BC g → BC (fun x => f x + g x)
  | ⟨a, C, b⟩, ⟨c, D, d⟩ => ⟨a.add c, C + D, fun x => (abs_add_le _ _).trans (add_le_add (b x) (d x))⟩
lemma BC.mul {f g : X → ℝ} : BC f → BC g → BC (fun x => f x * g x)
  | ⟨a, C, b⟩, ⟨c, D, d⟩ => ⟨a.mul c, C * D, fun x => by
    rw [abs_mul]; exact mul_le_mul (b x) (d x) (abs_nonneg _) ((abs_nonneg _).trans (b x))⟩
lemma BC.sq {f : X → ℝ} (h : BC f) : BC (fun x => f x ^ 2) := by simpa only [pow_two] using h.mul h
lemma BC.comp {f : X → ℝ} {g : Y → X} (h : BC f) (hg : Continuous g) : BC (fun x => f (g x)) :=
  ⟨h.1.comp hg, h.2.imp fun _ h _ => h _⟩
lemma BC.sum {ι : Type} (s : Finset ι) {f : ι → X → ℝ} (h : ∀ i, BC (f i)) : BC (fun x => ∑ i ∈ s, f i x) := …  -- left out, as it's much like another proof
lemma BC.imul [MeasurableSpace X] [OpensMeasurableSpace X] {μ : Measure X} {f g : X → ℝ} (h : BC f) (hg : Integrable g μ) :
    Integrable (fun x => f x * g x) μ := by
  obtain ⟨a, C, b⟩ := h
  --> a : Continuous f;  C : ℝ;  b : ∀ (x : X), |f x| ≤ C
  exact hg.bdd_mul a.aestronglyMeasurable (ae_of_all _ b)
lemma BC.int [MeasurableSpace X] [OpensMeasurableSpace X] {μ : Measure X} [IsFiniteMeasure μ] {f : X → ℝ} (h : BC f) :
    Integrable f μ := by simpa using h.imul (integrable_const (μ := μ) 1)
lemma BC.ofc {f : X → ℝ} (h : Continuous f) (c : HasCompactSupport f) : BC f := ⟨h, h.bounded_above_of_compact_support c⟩
variable [MeasureSpace X] [OpensMeasurableSpace X]
variable (X) in
def NiceS : Submodule ℝ (X → ℝ) where
  carrier := {f | BC f ∧ Integrable f volume}
  zero_mem' := ⟨BC.const 0, integrable_zero _ _ _⟩
  add_mem' a b := ⟨a.1.add b.1, a.2.add b.2⟩
  smul_mem' c _ a := ⟨(BC.const c).mul a.1, by exact a.2.const_mul c⟩
variable (X) in
def Nice : Type := NiceS X
instance : AddCommGroup (Nice X) := inferInstanceAs (AddCommGroup (NiceS X))
instance : Module ℝ (Nice X) := inferInstanceAs (Module ℝ (NiceS X))
instance : FunLike (Nice X) X ℝ := ⟨fun f => f.1, Subtype.val_injective⟩
def nice (f : X → ℝ) (h : BC f) (i : Integrable f) : Nice X := ⟨f, h, i⟩
@[simp] lemma nice_ap (f : X → ℝ) (h i x) : nice f h i x = f x := rfl
lemma Nice.bc (f : Nice X) : BC f := f.2.1
@[fun_prop] lemma Nice.cont (f : Nice X) : Continuous f := f.2.1.1
lemma Nice.int (f : Nice X) : Integrable f := f.2.2
@[ext] lemma Nice.ext {f g : Nice X} (h : ∀ x, f x = g x) : f = g := DFunLike.ext _ _ h
@[simp] lemma add_ap (f g : Nice X) (x) : (f + g) x = f x + g x := rfl
@[simp] lemma sub_ap (f g : Nice X) (x) : (f - g) x = f x - g x := rfl
@[simp] lemma neg_ap (f : Nice X) (x) : (-f) x = -f x := rfl
@[simp] lemma zero_ap (x) : (0 : Nice X) x = 0 := rfl
@[simp] lemma smul_ap (c : ℝ) (f : Nice X) (x) : (c • f) x = c * f x := rfl
@[simp] lemma sum_ap {ι : Type} (s : Finset ι) (f : ι → Nice X) (x) : (∑ i ∈ s, f i) x = ∑ i ∈ s, f i x := by
  induction s using Finset.cons_induction <;> simp [*]
def mul : Nice X →ₗ[ℝ] Nice X →ₗ[ℝ] Nice X := by
  refine LinearMap.mk₂ ℝ (fun f g => nice (fun x => f x * g x) (f.bc.mul g.bc) (f.bc.imul g.int)) ?_ ?_ ?_ ?_ <;>
  intros <;> ext <;> simp only [nice_ap, add_ap, smul_ap] <;> ring
@[simp] lemma mul_ap (f g : Nice X) (x) : mul f g x = f x * g x := rfl
def Itg : Nice X →ₗ[ℝ] ℝ := ⟨⟨fun f => ∫ x, f x, fun f g => integral_add f.int g.int⟩, fun c f => integral_const_mul c f⟩
def ip : Nice X →ₗ[ℝ] Nice X →ₗ[ℝ] ℝ := mul.compr₂ Itg
lemma ip_def (f g : Nice X) : ip f g = ∫ x, f x * g x := rfl
lemma ip_comm (f g : Nice X) : ip f g = ip g f := by simp [ip_def, mul_comm]
lemma ip_pos (f : Nice X) : 0 ≤ ip f f := integral_nonneg fun _ => mul_self_nonneg _
lemma ip_mul (v f g : Nice X) : ip (mul v f) g = ip (mul v g) f := by simp [ip_def, mul_right_comm]
def pull (e : X → X) (c : Continuous e) (m : MeasurePreserving e) : Nice X →ₗ[ℝ] Nice X :=
  ⟨⟨fun f => nice (fun x => f (e x)) (f.bc.comp c) (m.integrable_comp_of_integrable f.int), fun _ _ => rfl⟩, fun _ _ => rfl⟩
lemma ip_pull (e : X → X) (c m) (f g : Nice X) : ip (pull e c m f) (pull e c m g) = ip f g := by
  have := integral_map (μ := volume) m.measurable.aemeasurable (mul f g).cont.aestronglyMeasurable
  --> this : ∫ (y : X), ((mul f) g) y ∂Measure.map e volume = ∫ (x : X), ((mul f) g) (e x)
  rw [m.map_eq] at this; /-> this : ∫ (y : X), ((mul f) g) y = ∫ (x : X), ((mul f) g) (e x) -/ exact this.symm
lemma ip_sq {d : ℝ} (h : 0 < d) (r f : Nice X) : 0 ≤ d * ip f f + 2 * ip r f + ip r r / d := by
  have := div_nonneg (ip_pos (d • f + r)) h.le
  --> this : 0 ≤ (ip (d • f + r)) (d • f + r) / d
  refine this.trans_eq ?_
  --> ⊢ (ip (d • f + r)) (d • f + r) / d = d * (ip f) f + 2 * (ip r) f + (ip r) r / d
  simp [ip_comm f r]; field_simp; /-> ⊢ d * (d * (ip f) f + (ip r) f) + (d * (ip r) f + (ip r) r) = d * (d * (ip f) f + (ip r) f * 2) + (ip r) r -/ ring
end
abbrev C := Nice Space
def PK {α : Type} (s : Finset α) (K : α → α → ℝ) : Prop := ∀ x : α → ℝ, 0 ≤ ∑ i ∈ s, ∑ j ∈ s, x i * K i j * x j
section
variable {α β V : Type} {s : Finset α} {K L : α → α → ℝ} [AddCommGroup V] [Module ℝ V]
lemma PK.congr (h : PK s K) (e : ∀ i ∈ s, ∀ j ∈ s, K i j = L i j) : PK s L := fun x =>
  (h x).trans_eq (sum_congr rfl fun i hi => sum_congr rfl fun j hj => by rw [e i hi j hj])
lemma PK.add (h : PK s K) (k : PK s L) : PK s fun i j => K i j + L i j := fun x => by
  simpa only [mul_add, add_mul, sum_add_distrib] using add_nonneg (h x) (k x)
lemma PK.smul (h : PK s K) {c : ℝ} (k : 0 ≤ c) : PK s fun i j => c * K i j := fun x =>
  (mul_nonneg k (h x)).trans_eq (by simp only [mul_sum]; congr! 2; /-> x✝¹ : α;  a✝¹ : x✝¹ ∈ s;  x✝ : α;  a✝ : x✝ ∈ s  ⊢ c * (x x✝¹ * K x✝¹ x✝ * x x✝) = x x✝¹ * (c * K x✝¹ x✝) * x x✝ -/ ring)
lemma sum_rot {γ : Type} (s : Finset α) (t : Finset β) (u : Finset γ) (f : α → β → γ → V) :
    ∑ i ∈ s, ∑ j ∈ t, ∑ k ∈ u, f i j k = ∑ j ∈ t, ∑ k ∈ u, ∑ i ∈ s, f i j k := by
  rw [sum_comm]; /-> ⊢ ∑ y ∈ t, ∑ x ∈ s, ∑ k ∈ u, f x y k = ∑ j ∈ t, ∑ k ∈ u, ∑ i ∈ s, f i j k -/ exact sum_congr rfl fun _ _ => sum_comm
lemma PK.sum (t : Finset β) {K : β → α → α → ℝ} (h : ∀ b, PK s (K b)) : PK s fun i j => ∑ b ∈ t, K b i j := fun x => by
  --> ⊢ 0 ≤ ∑ i ∈ s, ∑ j ∈ s, x i * (fun i j => ∑ b ∈ t, K b i j) i j * x j
  simp only [mul_sum, sum_mul]; rw [← sum_rot]; /-> ⊢ 0 ≤ ∑ i ∈ t, ∑ j ∈ s, ∑ k ∈ s, x j * K i j k * x k -/ exact sum_nonneg fun b _ => h b x
lemma bil_sum (B : V →ₗ[ℝ] V →ₗ[ℝ] ℝ) (s : Finset α) (t : Finset β) (x : α → ℝ) (y : β → ℝ) (v : α → V) (w : β → V) :
    B (∑ i ∈ s, x i • v i) (∑ j ∈ t, y j • w j) = ∑ i ∈ s, ∑ j ∈ t, x i * B (v i) (w j) * y j := by
  rw [map_sum B, LinearMap.sum_apply]; refine sum_congr rfl fun i _ => ?_
  rw [map_sum]; refine sum_congr rfl fun i _ => ?_
  simp; ring
lemma PK.gram (B : V →ₗ[ℝ] V →ₗ[ℝ] ℝ) (h : ∀ v, 0 ≤ B v v) (s : Finset α) (v : α → V) : PK s fun i j => B (v i) (v j) :=
  fun x => by rw [← bil_sum]; apply h
open scoped MatrixOrder in
lemma PK.fac {n : ℕ} {K : ℕ → ℕ → ℝ} (h : PK (range n) K) (hs : ∀ i j, K i j = K j i) :
    ∃ r : Fin n → ℕ → ℝ, ∀ i < n, ∀ j < n, K i j = ∑ k, r k i * r k j := by
  have : (Matrix.of fun i j : Fin n => K i j).PosSemidef := by
    refine Matrix.PosSemidef.of_dotProduct_mulVec_nonneg (by ext i j; simp [hs]) fun x => ?_
    --> x : Fin n → ℝ  ⊢ 0 ≤ star x ⬝ᵥ (Matrix.of fun i j => K ↑i ↑j).mulVec x
    simpa [sum_range, dotProduct, Matrix.mulVec, mul_sum, mul_assoc] using h fun i => if h : i < n then x ⟨i, h⟩ else 0
  obtain ⟨B, hB⟩ := CStarAlgebra.nonneg_iff_eq_star_mul_self.1 this.nonneg
  --> B : Matrix (Fin n) (Fin n) ℝ;  hB : (Matrix.of fun i j => K ↑i ↑j) = star B * B
  refine ⟨fun k i => if h : i < n then B k ⟨i, h⟩ else 0, fun i hi j hj => ?_⟩
  --> i : ℕ;  hi : i < n;  j : ℕ;  hj : j < n
  --> ⊢ K i j = ∑ k, (fun k i => if h : i < n then B k ⟨i, h⟩ else 0) k i * (fun k i => if h : i < n then B k ⟨i, h⟩ else 0) k j
  simpa [hi, hj, Matrix.mul_apply] using congrFun₂ hB ⟨i, hi⟩ ⟨j, hj⟩
lemma PK.tr {n : ℕ} {K L : ℕ → ℕ → ℝ} (h : PK (range n) K) (hs : ∀ i j, K i j = K j i) (l : PK (range n) L) :
    0 ≤ ∑ i ∈ range n, ∑ j ∈ range n, K i j * L i j := by
  obtain ⟨r, hr⟩ := h.fac hs
  --> r : Fin n → ℕ → ℝ;  hr : ∀ i < n, ∀ j < n, K i j = ∑ k, r k i * r k j
  refine (sum_nonneg (s := univ) fun k _ => l (r k)).trans_eq ?_
  --> ⊢ ∑ i, ∑ i_1 ∈ range n, ∑ j ∈ range n, r i i_1 * L i_1 j * r i j = ∑ i ∈ range n, ∑ j ∈ range n, K i j * L i j
  rw [sum_rot]; congr! 2 with i hi j hj
  --> i : ℕ;  hi : i ∈ range n;  j : ℕ;  hj : j ∈ range n
  --> ⊢ ∑ i_1, r i_1 i * L i j * r i_1 j = K i j * L i j
  rw [hr i (mem_range.1 hi) j (mem_range.1 hj), sum_mul]; congr! 1; /-> x✝ : Fin n;  a✝ : x✝ ∈ univ  ⊢ r x✝ i * L i j * r x✝ j = r x✝ i * r x✝ j * L i j -/ ring
lemma PK.inv {n : ℕ} {K : ℕ → ℕ → ℝ} {e : ℝ} (he : 0 < e) (h : PK (range n) fun i j => K i j - if i = j then e else 0) (v : ℕ → V) :
    PK (range n) K ∧ ∃ w : ℕ → V, ∀ i < n, v i = ∑ j ∈ range n, K i j • w j := by
  have k (x : ℕ → ℝ) : e * ∑ i ∈ range n, x i * x i ≤ ∑ i ∈ range n, ∑ j ∈ range n, x i * K i j * x j := by
    have := h x
    simp +contextual only [mul_sub, sub_mul, sum_sub_distrib, mul_ite, ite_mul, mul_zero, zero_mul, sum_ite_eq, if_true, sub_nonneg] at this
    --> this : ∑ x_1 ∈ range n, x x_1 * e * x x_1 ≤ ∑ x_1 ∈ range n, ∑ x_2 ∈ range n, x x_1 * K x_1 x_2 * x x_2
    refine le_of_eq_of_le ?_ this
    --> ⊢ e * ∑ i ∈ range n, x i * x i = ∑ x_1 ∈ range n, x x_1 * e * x x_1
    rw [mul_sum]; congr! 1; /-> a✝ : x✝ ∈ range n  ⊢ e * (x x✝ * x x✝) = x x✝ * e * x x✝ -/ ring
  refine ⟨fun x => (mul_nonneg he.le (sum_nonneg fun _ _ => mul_self_nonneg _)).trans (k x), ?_⟩
  --> ⊢ ∃ w, ∀ i < n, v i = ∑ j ∈ range n, K i j • w j
  let A := Matrix.of fun i j : Fin n => K i j
  have : A.det ≠ 0 := fun d => by
    --> d : A.det = 0  ⊢ False
    obtain ⟨x, a, b⟩ := Matrix.exists_mulVec_eq_zero_iff.2 d
    --> x : Fin n → ℝ;  a : x ≠ 0;  b : A.mulVec x = 0
    have b' (i : Fin n) : ∑ j : Fin n, K i j * x j = 0 := congrFun b i
    have := k fun i => if h : i < n then x ⟨i, h⟩ else 0
    --> this : (e * ∑ i ∈ range n, (if h : i < n then x ⟨i, h⟩ else 0) * if h : i < n then x ⟨i, h⟩ else 0) ≤ ∑ i ∈ range n, ∑ j ∈ range n, (if h : i < n then x ⟨i, h⟩ else 0) * K i j * if h : j < n then x ⟨j, h⟩ else 0
    simp only [sum_range, Fin.is_lt, dite_true, mul_assoc, ← mul_sum, b', mul_zero, sum_const_zero, Fin.eta] at this
    --> this : e * ∑ x_1, x x_1 * x x_1 ≤ 0
    exact a (dotProduct_self_eq_zero.1 (le_antisymm (nonpos_of_mul_nonpos_right this he) (sum_nonneg fun _ _ => mul_self_nonneg _)))
  have m (i k : Fin n) : ∑ j : Fin n, K i j * A⁻¹ j k = if i = k then 1 else 0 := congrFun₂ (A.mul_nonsing_inv this.isUnit) i k
  refine ⟨fun j => if h : j < n then ∑ k, A⁻¹ ⟨j, h⟩ k • v k else 0, fun i hi => ?_⟩
  --> i : ℕ;  hi : i < n
  --> ⊢ v i = ∑ j ∈ range n, K i j • (fun j => if h : j < n then ∑ k, A⁻¹ ⟨j, h⟩ k • v ↑k else 0) j
  simp only [sum_range, Fin.is_lt, dite_true, smul_sum, smul_smul, Fin.eta]
  --> ⊢ v i = ∑ x, ∑ x_1, (K i ↑x * A⁻¹ x x_1) • v ↑x_1
  rw [sum_comm]; simp only [← sum_smul, m ⟨i, hi⟩]; /-> ⊢ v i = ∑ x, (if ⟨i, hi⟩ = x then 1 else 0) • v ↑x -/ simp
end
def dl (i j : ℕ) : ℝ := if i = j then 1 else 0
lemma dl_comm (i j) : dl i j = dl j i := by simp [dl, eq_comm]
def cc (f : Space → ℝ) (h : Continuous f) (c : HasCompactSupport f) : C := nice f (.ofc h c) (h.integrable_of_hasCompactSupport c)
def CS (f : C) : Prop := ∃ R, ∀ x, R < ‖x‖ → f x = 0
lemma CS.add {f g : C} : CS f → CS g → CS (f + g)
  | ⟨a, b⟩, ⟨c, d⟩ => ⟨max a c, fun x h => by simp [b x (max_lt_iff.1 h).1, d x (max_lt_iff.1 h).2]⟩
lemma CS.smul {f : C} (c : ℝ) (h : CS f) : CS (c • f) := h.imp fun _ h x k => by simp [h x k]
lemma cs_cc (f h c) : CS (cc f h c) := by
  obtain ⟨R, _, k⟩ := c.exists_pos_le_norm
  --> R : ℝ;  left✝ : 0 < R;  k : ∀ (x : Space), R ≤ ‖x‖ → f x = 0
  exact ⟨R, fun x h => k x h.le⟩
lemma far_bump (R : ℝ) : ∃ b : C, CS b ∧ ip b b = 1 ∧ ∀ x, ‖x‖ ≤ R → b x = 0 := by
  obtain ⟨z, hz⟩ := NormedSpace.exists_lt_norm ℝ Space (R + 2)
  --> z : Space;  hz : R + 2 < ‖z‖
  let b : ContDiffBump z := ⟨1, 2, one_pos, one_lt_two⟩
  let f := cc b b.continuous b.hasCompactSupport
  have p : 0 < ip f f := by
    refine integral_pos_of_integrable_nonneg_nonzero (x := z) (mul f f).cont (mul f f).int (fun _ => mul_self_nonneg _) ?_
    --> ⊢ ((mul f) f) z ≠ 0
    have : f z = 1 := b.one_of_mem_closedBall (by simp [b])
    simp [this]
  refine ⟨(√(ip f f))⁻¹ • f, (cs_cc _ _ _).smul _, ?_, fun x hx => ?_⟩
  --> ⊢ (ip ((√((ip f) f))⁻¹ • f)) ((√((ip f) f))⁻¹ • f) = 1
  · simp; field_simp; /-> ⊢ (ip f) f = √((ip f) f) ^ 2 -/ rw [Real.sq_sqrt p.le]
  --> x : Space;  hx : ‖x‖ ≤ R  ⊢ ((√((ip f) f))⁻¹ • f) x = 0
  · have : f x = 0 := b.zero_of_le_dist (by rw [dist_eq_norm']; have := norm_sub_norm_le z x; simp only [b]; /-> this : ‖z‖ - ‖x‖ ≤ ‖z - x‖  ⊢ 2 ≤ ‖z - x‖ -/ linarith)
    simp [this]
lemma dilate (R : ℝ) (n : ℕ) (f : ℕ → C) (S : ℕ → ℕ → ℝ) (hs : ∀ i j, S i j = S j i)
    (h : PK (range n) fun i j => S i j - ip (f i) (f j)) :
    ∃ g : ℕ → C, (∀ i, CS (g i)) ∧ (∀ i x, ‖x‖ ≤ R → g i x = f i x) ∧ ∀ i < n, ∀ j < n, ip (g i) (g j) = S i j := by
  let b : ContDiffBump (0 : Space) := ⟨|R| + 1, |R| + 2, by positivity, by linarith⟩
  let c := cc b b.continuous b.hasCompactSupport
  have p (v : C) : 0 ≤ (ip - ip.compl₁₂ (mul c) (mul c) : C →ₗ[ℝ] C →ₗ[ℝ] ℝ) v v := by
    refine sub_nonneg.2 (integral_mono (mul (mul c v) (mul c v)).int (mul v v).int fun x => ?_)
    --> x : Space  ⊢ ((mul ((mul c) v)) ((mul c) v)) x ≤ ((mul v) v) x
    have : c x * c x ≤ 1 := mul_le_one₀ b.le_one b.nonneg b.le_one
    simp only [mul_ap]; change c x * v x * (c x * v x) ≤ _; /-> ⊢ c x * v x * (c x * v x) ≤ v x * v x -/ nlinarith [mul_self_nonneg (v x)]
  obtain ⟨r, hr⟩ := ((h.add (PK.gram _ p _ f)).congr (L := fun i j => S i j - ip (mul c (f i)) (mul c (f j))) (by simp)).fac
    fun i j => by rw [hs, ip_comm]
  --> r : Fin n → ℕ → ℝ
  --> hr : ∀ i < n, ∀ j < n, S i j - (ip ((mul c) (f i))) ((mul c) (f j)) = ∑ k, r k i * r k j
  have (s : Finset (Fin n)) : ∃ g : ℕ → C, (∃ T, ∀ i x, T < ‖x‖ → g i x = 0) ∧ (∀ i x, ‖x‖ ≤ R → g i x = f i x) ∧
      ∀ i j, ip (g i) (g j) = ip (mul c (f i)) (mul c (f j)) + ∑ k ∈ s, r k i * r k j := by
    induction s using Finset.cons_induction with
    | empty =>
      --> ⊢ ∃ g, … ∧ … ∧ ∀ (i j : ℕ), (ip (g i)) (g j) = … + ∑ k ∈ ∅, r k i * r k j
      obtain ⟨T, hT⟩ : CS c := cs_cc _ _ _
      refine ⟨fun i => mul c (f i), ⟨T, fun i x h => by simp [hT x h]⟩, fun i x h => ?_, by simp⟩
      --> i : ℕ;  x : Space;  h : ‖x‖ ≤ R  ⊢ ((fun i => (mul c) (f i)) i) x = (f i) x
      have : c x = 1 := b.one_of_mem_closedBall (by simp [b]; /-> ⊢ ‖x‖ ≤ |R| + 1 -/ linarith [le_abs_self R])
      simp [this]
    | cons k s _ ih =>
      --> k : Fin n;  h✝ : k ∉ s
      --> ih : ∃ g, (∃ T, ∀ (i : ℕ) (x : Space), T < ‖x‖ → (g i) x = 0) ∧ (∀ (i : ℕ) (x : Space), ‖x‖ ≤ R → (g i) x = (f i) x) ∧ ∀ (i j : ℕ), (ip (g i)) (g j) = (ip ((mul c) (f i))) ((mul c) (f j)) + ∑ k ∈ s, r k i * r k j
      --> ⊢ ∃ g, … ∧ … ∧ ∀ (i j : ℕ), (ip (g i)) (g j) = … + ∑ k ∈ cons k s h✝, r k i * r k j
      obtain ⟨g, ⟨T, hT⟩, a, e⟩ := ih
      --> g : ℕ → C;  T : ℝ;  hT : ∀ (i : ℕ) (x : Space), T < ‖x‖ → (g i) x = 0
      --> a : ∀ (i : ℕ) (x : Space), ‖x‖ ≤ R → (g i) x = (f i) x
      --> e : ∀ (i j : ℕ), (ip (g i)) (g j) = (ip ((mul c) (f i))) ((mul c) (f j)) + ∑ k ∈ s, r k i * r k j
      obtain ⟨d, ⟨U, hU⟩, d1, d2⟩ := far_bump (max R T)
      --> d : C;  U : ℝ;  hU : ∀ (x : Space), U < ‖x‖ → d x = 0;  d1 : (ip d) d = 1
      --> d2 : ∀ (x : Space), ‖x‖ ≤ max R T → d x = 0
      have o (i) : ip (g i) d = 0 := by
        refine integral_eq_zero_of_ae (ae_of_all _ fun x => ?_)
        --> x : Space  ⊢ ((mul (g i)) d) x = 0 x
        rcases lt_or_ge T ‖x‖ with h | h
        --> h : T < ‖x‖
        · simp [hT i x h]
        --> h : ‖x‖ ≤ T
        · simp [d2 x (le_max_of_le_right h)]
      refine ⟨fun i => g i + r k i • d, ⟨max T U, fun i x h => ?_⟩, fun i x h => ?_, fun i j => ?_⟩
      --> i : ℕ;  x : Space;  h : max T U < ‖x‖  ⊢ ((fun i => g i + r k i • d) i) x = 0
      · simp [hT i x (max_lt_iff.1 h).1, hU x (max_lt_iff.1 h).2]
      --> i : ℕ;  x : Space;  h : ‖x‖ ≤ R  ⊢ ((fun i => g i + r k i • d) i) x = (f i) x
      · simp [a i x h, d2 x (le_max_of_le_left h)]
      --> i j : ℕ  ⊢ (ip ((fun i => g i + r k i • d) i)) ((fun i => g i + r k i • d) j) = …
      · rw [sum_cons]; simp [o, ip_comm d (g _), d1, e]; /-> ⊢ … + ∑ k ∈ s, r k i * r k j + r k i * r k j = (ip ((mul c) (f i))) ((mul c) (f j)) + (r k i * r k j + ∑ k ∈ s, r k i * r k j) -/ ring
  obtain ⟨g, ⟨T, hT⟩, a, e⟩ := this univ
  --> g : ℕ → C;  T : ℝ;  hT : ∀ (i : ℕ) (x : Space), T < ‖x‖ → (g i) x = 0
  --> a : ∀ (i : ℕ) (x : Space), ‖x‖ ≤ R → (g i) x = (f i) x
  --> e : ∀ (i j : ℕ), (ip (g i)) (g j) = (ip ((mul c) (f i))) ((mul c) (f j)) + ∑ k, r k i * r k j
  exact ⟨g, fun i => ⟨T, hT i⟩, a, fun i hi j hj => by rw [e, ← hr i hi j hj]; /-> i : ℕ;  hi : i < n;  j : ℕ;  hj : j < n  ⊢ (ip ((mul c) (f i))) ((mul c) (f j)) + (S i j - (ip ((mul c) (f i))) ((mul c) (f j))) = S i j -/ ring⟩
end P
end

noncomputable section
open MeasureTheory Finset
namespace P
abbrev Om := Space × Bool
abbrev Fn (n : ℕ) := (Fin n → Om) → ℝ
variable {n : ℕ}
def Sup (R : ℝ) (f : Fn n) : Prop := ∀ x i, R < ‖(x i).1‖ → f x = 0
def Good (f : Fn n) : Prop := Continuous f ∧ ∃ R, Sup R f
def sg (p : Equiv.Perm (Fin n)) : ℝ := (Equiv.Perm.sign p : ℤ)
lemma sg_mul (p q : Equiv.Perm (Fin n)) : sg (p * q) = sg p * sg q := by simp [sg]
lemma sg_sq (p : Equiv.Perm (Fin n)) : sg p * sg p = 1 := by
  rcases Int.units_eq_one_or (Equiv.Perm.sign p) with h | h <;> simp [sg, h]
def Anti (f : Fn n) : Prop := ∀ (p : Equiv.Perm (Fin n)) x, f (x ∘ p) = sg p * f x
lemma Good.zero : Good (fun _ => 0 : Fn n) := ⟨continuous_const, 0, fun _ _ _ => rfl⟩
lemma Good.add {f g : Fn n} : Good f → Good g → Good fun x => f x + g x
  | ⟨p, a, b⟩, ⟨q, c, d⟩ => ⟨p.add q, max a c, fun x i h => by simp [b x i (max_lt_iff.1 h).1, d x i (max_lt_iff.1 h).2]⟩
lemma Good.mul {f g : Fn n} (h : Good g) (c : Continuous f) : Good fun x => f x * g x :=
  ⟨c.mul h.1, h.2.imp fun R h x i k => by simp [h x i k]⟩
lemma Good.sum {ι : Type} (s : Finset ι) {f : ι → Fn n} (h : ∀ i, Good (f i)) : Good (fun x => ∑ i ∈ s, f i x) := by
  induction s using Finset.cons_induction with
  --> ⊢ Good fun x => ∑ i ∈ ∅, f i x
  | empty => exact Good.zero
  --> a : ι;  h✝ : a ∉ s;  ih : Good fun x => ∑ i ∈ s, f i x  ⊢ Good fun x => ∑ i ∈ cons a s h✝, f i x
  | cons a s _ ih => simpa only [sum_cons] using (h a).add ih
lemma Good.perm {f : Fn n} (h : Good f) (p : Equiv.Perm (Fin n)) : Good fun x => f (x ∘ p) :=
  ⟨h.1.comp (by fun_prop), h.2.imp fun R h x i k => h _ (p.symm i) (by simpa using k)⟩
def zp (x : Fin n → Space) (l : Fin n → Bool) : Fin n → Om := fun i => (x i, l i)
lemma hcs {E : Type} [NormedAddCommGroup E] [ProperSpace E] {f : E → ℝ} (R : ℝ) (h : ∀ x, R < ‖x‖ → f x = 0) : HasCompactSupport f :=
  HasCompactSupport.intro (isCompact_closedBall 0 R) fun x k => h x (by simpa using k)
lemma Good.cs {f : Fn n} (h : Good f) (l) : HasCompactSupport fun x => f (zp x l) := by
  obtain ⟨c, R, h⟩ := h
  --> c : Continuous f;  R : ℝ;  h : Sup R f
  refine hcs |R| fun x k => ?_
  --> x : Fin n → Space;  k : |R| < ‖x‖  ⊢ f (zp x l) = 0
  contrapose! k
  --> k : f (zp x l) ≠ 0  ⊢ ‖x‖ ≤ |R|
  exact (pi_norm_le_iff_of_nonneg (abs_nonneg R)).2 fun i => (not_lt.1 fun a => k (h _ i a)).trans (le_abs_self R)
lemma Good.int {f : Fn n} (h : Good f) (l) : Integrable fun x => f (zp x l) :=
  Continuous.integrable_of_hasCompactSupport (h.1.comp (by unfold zp; fun_prop)) (h.cs l)
def J (f : Fn n) : ℝ := ∑ l, ∫ x, f (zp x l)
lemma J_add {f g : Fn n} (a : Good f) (b : Good g) : J (fun x => f x + g x) = J f + J g := by
  simp [J, integral_add (a.int _) (b.int _), sum_add_distrib]
lemma J_mul (c : ℝ) (f : Fn n) : J (fun x => c * f x) = c * J f := by simp [J, integral_const_mul, mul_sum]
lemma J_sum {ι : Type} (s : Finset ι) {f : ι → Fn n} (h : ∀ i, Good (f i)) : J (fun x => ∑ i ∈ s, f i x) = ∑ i ∈ s, J (f i) := by
  unfold J; rw [sum_comm]; /-> ⊢ ∑ l, ∫ (x : Fin n → Space), (fun x => ∑ i ∈ s, f i x) (zp x l) = ∑ y, ∑ x ∈ s, ∫ (x_1 : Fin n → Space), f x (zp x_1 y) -/ exact sum_congr rfl fun l _ => integral_finset_sum _ fun i _ => (h i).int l
lemma J_mono {f g : Fn n} (a : Good f) (b : Good g) (h : ∀ x, f x ≤ g x) : J f ≤ J g :=
  sum_le_sum fun l _ => integral_mono (a.int l) (b.int l) fun _ => h _
lemma int_perm (f : (Fin n → Space) → ℝ) (p : Equiv.Perm (Fin n)) : ∫ x : Fin n → Space, f (x ∘ p) = ∫ x, f x :=
  (volume_measurePreserving_piCongrLeft (fun _ => Space) p).symm.integral_comp' f
lemma J_perm (f : Fn n) (p : Equiv.Perm (Fin n)) : J (fun x => f (x ∘ p)) = J f :=
  Fintype.sum_equiv (Equiv.arrowCongr p.symm (Equiv.refl _)) _ _ fun l => int_perm (fun x => f (zp x (l ∘ p))) p
def cn (y : Om) (x : Fin n → Om) : Fin (n + 1) → Om := Fin.cons y x
@[simp] lemma cn0 (y) (x : Fin n → Om) : cn y x 0 = y := rfl
@[simp] lemma cnS (y) (x : Fin n → Om) (i : Fin n) : cn y x i.succ = x i := rfl
@[fun_prop] lemma cn_cont {X : Type} [TopologicalSpace X] {f : X → Om} {g : X → Fin n → Om} (a : Continuous f) (b : Continuous g) :
    Continuous fun x => cn (f x) (g x) := a.matrixVecCons b
lemma Good.scs {f : Fn (n + 1)} (h : Good f) (s x) : HasCompactSupport fun y => f (cn (y, s) x) :=
  h.2.elim fun R h => hcs R fun _ k => h _ 0 k
def Good.sl {f : Fn (n + 1)} (h : Good f) (s : Bool) (x : Fin n → Om) : C :=
  cc (fun y => f (cn (y, s) x)) (h.1.comp (by fun_prop)) (h.scs s x)
lemma Good.itg {f : Fn (n + 1)} (h : Good f) (s) : Good fun x => ∫ y, f (cn (y, s) x) := by
  obtain ⟨c, R, h⟩ := h
  --> c : Continuous f;  R : ℝ;  h : Sup R f
  refine ⟨continuousOn_univ.1 (continuousOn_integral_of_compact_support (isCompact_closedBall 0 R) ?_ ?_), R, fun x i k => ?_⟩
  --> ⊢ ContinuousOn (Function.uncurry fun x y => f (cn (y, s) x)) (Set.univ ×ˢ Set.univ)
  · exact (c.comp (by fun_prop)).continuousOn
  --> ⊢ ∀ (p : Fin n → Om) (x : Space), p ∈ Set.univ → x ∉ Metric.closedBall 0 R → f (cn (x, s) p) = 0
  · exact fun x y _ k => h _ 0 (by simpa using k)
  --> x : Fin n → Om;  i : Fin n;  k : R < ‖(x i).1‖  ⊢ (fun x => ∫ (y : Space), f (cn (y, s) x)) x = 0
  · exact integral_eq_zero_of_ae (ae_of_all _ fun y => h _ i.succ k)
lemma zp_cons (y s) (x : Fin n → Space) (l) : zp (Fin.cons y x) (Fin.cons s l) = cn (y, s) (zp x l) := by
  funext i; /-> i : Fin (n + 1)  ⊢ zp (Fin.cons y x) (Fin.cons s l) i = cn (y, s) (zp x l) i -/ cases i using Fin.cases <;> rfl
lemma J_succ {f : Fn (n + 1)} (h : Good f) : J f = ∑ s, J fun x => ∫ y, f (cn (y, s) x) := by
  unfold J
  --> ⊢ ∑ l, ∫ (x : Fin (n + 1) → Space), f (zp x l) = ∑ s, ∑ l, ∫ (x : Fin n → Space), (fun x => ∫ (y : Space), f (cn (y, s) x)) (zp x l)
  rw [← (Fin.consEquiv fun _ => Bool).sum_comp, Fintype.sum_prod_type]
  --> ⊢ ∑ x, ∑ y, ∫ (x_1 : Fin (n + 1) → Space), f (zp x_1 ((Fin.consEquiv fun x => Bool) (x, y))) = …
  refine sum_congr rfl fun s _ => sum_congr rfl fun l _ => ?_
  --> s : Bool;  x✝¹ : s ∈ univ;  l : Fin n → Bool;  x✝ : l ∈ univ
  --> ⊢ ∫ (x : Fin (n + 1) → Space), f (zp x ((Fin.consEquiv fun x => Bool) (s, l))) = …
  have m := (volume_preserving_piFinSuccAbove (fun _ : Fin (n + 1) => Space) 0).symm
  --> m : MeasurePreserving (⇑(MeasurableEquiv.piFinSuccAbove (fun x => Space) 0).symm) volume volume
  rw [← m.integral_comp']
  --> ⊢ ∫ (x : Space × (Fin n → Space)), f (zp ((MeasurableEquiv.piFinSuccAbove (fun x => Space) 0).symm x) …) ∂volume = …
  refine (integral_prod_symm _ (m.integrable_comp_of_integrable (h.int _))).trans ?_
  --> ⊢ ∫ (y : Fin n → Space) (x : Space), ((fun x => f (zp x …)) ∘ ⇑(MeasurableEquiv.piFinSuccAbove (fun x => Space) 0).symm) (x, y) = …
  simp [Fin.insertNthEquiv, Fin.consEquiv, zp_cons]
def VS (n : ℕ) : Submodule ℝ (Fn n) where
  carrier := {f | Good f ∧ Anti f}
  zero_mem' := ⟨Good.zero, by simp [Anti]⟩
  add_mem' a b := ⟨a.1.add b.1, fun p x => by simp [a.2 p, b.2 p, mul_add]⟩
  smul_mem' c _ a := ⟨a.1.mul continuous_const, fun p x => by simp [a.2 p, mul_left_comm]⟩
def V (n : ℕ) : Type := VS n
instance : AddCommGroup (V n) := inferInstanceAs (AddCommGroup (VS n))
instance : Module ℝ (V n) := inferInstanceAs (Module ℝ (VS n))
instance : FunLike (V n) (Fin n → Om) ℝ := ⟨fun f => f.1, Subtype.val_injective⟩
def mkV (f : Fn n) (h : Good f) (i : Anti f) : V n := ⟨f, h, i⟩
@[simp] lemma mkV_ap (f : Fn n) (h i x) : mkV f h i x = f x := rfl
lemma V.good (f : V n) : Good f := f.2.1
lemma V.anti (f : V n) : Anti f := f.2.2
@[ext] lemma V.ext {f g : V n} (h : ∀ x, f x = g x) : f = g := DFunLike.ext _ _ h
@[simp] lemma V.add_ap (f g : V n) (x) : (f + g) x = f x + g x := rfl
@[simp] lemma V.sub_ap (f g : V n) (x) : (f - g) x = f x - g x := rfl
@[simp] lemma V.neg_ap (f : V n) (x) : (-f) x = -f x := rfl
@[simp] lemma V.smul_ap (c : ℝ) (f : V n) (x) : (c • f) x = c * f x := rfl
lemma V.gm (f g : V n) : Good fun x => f x * g x := g.good.mul f.good.1
def vp : V n →ₗ[ℝ] V n →ₗ[ℝ] ℝ := by
  refine LinearMap.mk₂ ℝ (fun f g => J (fun x => f x * g x) / n.factorial) ?_ ?_ ?_ ?_ <;> intro a b c
  --> a b c : V n
  --> ⊢ (J fun x => (a + b) x * c x) / ↑n.factorial = (J fun x => a x * c x) / ↑n.factorial + (J fun x => b x * c x) / ↑n.factorial
  · simp [add_mul, J_add (V.gm _ _) (V.gm _ _), add_div]
  --> a : ℝ;  b c : V n
  --> ⊢ (J fun x => (a • b) x * c x) / ↑n.factorial = a • ((J fun x => b x * c x) / ↑n.factorial)
  · simp [mul_assoc, J_mul, mul_div_assoc]
  --> a b c : V n
  --> ⊢ (J fun x => a x * (b + c) x) / ↑n.factorial = (J fun x => a x * b x) / ↑n.factorial + (J fun x => a x * c x) / ↑n.factorial
  · simp [mul_add, J_add (V.gm _ _) (V.gm _ _), add_div]
  --> a : ℝ;  b c : V n
  --> ⊢ (J fun x => b x * (a • c) x) / ↑n.factorial = a • ((J fun x => b x * c x) / ↑n.factorial)
  · simp [mul_left_comm _ a, J_mul, mul_div_assoc]
lemma vp_def (f g : V n) : vp f g = J (fun x => f x * g x) / n.factorial := rfl
lemma vp_comm (f g : V n) : vp f g = vp g f := by simp [vp_def, mul_comm]
lemma vp_pos (f : V n) : 0 ≤ vp f f := div_nonneg (sum_nonneg fun _ _ => integral_nonneg fun _ => mul_self_nonneg _) (by positivity)
lemma sg_dec (i) (p : Equiv.Perm (Fin n)) : sg (Equiv.Perm.decomposeFin.symm (i, p)) = sg (Equiv.swap 0 i) * sg p := by
  by_cases h : i = 0 <;> simp [sg, h, Equiv.Perm.sign_swap', eq_comm]
lemma Anti.cn {f : Fn (n + 1)} (h : Anti f) (y) : Anti fun x => f (cn y x) := fun p x => by
  --> ⊢ (fun x => f (P.cn y x)) (x ∘ ⇑p) = sg p * (fun x => f (P.cn y x)) x
  have := h (Equiv.Perm.decomposeFin.symm (0, p)) (P.cn y x)
  --> this : f (P.cn y x ∘ ⇑(Equiv.Perm.decomposeFin.symm (0, p))) = sg (Equiv.Perm.decomposeFin.symm (0, p)) * f (P.cn y x)
  rw [sg_dec, show sg (Equiv.swap (0 : Fin (n + 1)) 0) = 1 by simp [sg], one_mul] at this
  --> this : f (P.cn y x ∘ ⇑(Equiv.Perm.decomposeFin.symm (0, p))) = sg p * f (P.cn y x)
  refine (congrArg f ?_).trans this
  --> ⊢ P.cn y (x ∘ ⇑p) = P.cn y x ∘ ⇑(Equiv.Perm.decomposeFin.symm (0, p))
  funext i; /-> i : Fin (n + 1)  ⊢ P.cn y (x ∘ ⇑p) i = (P.cn y x ∘ ⇑(Equiv.Perm.decomposeFin.symm (0, p))) i -/ cases i using Fin.cases <;> simp
def an0 (s : Bool) (u : C) (f : V (n + 1)) : V n := mkV (fun x => ip u (f.good.sl s x))
  ((f.good.mul (f := fun x => u (x 0).1) (by fun_prop)).itg s) fun p x => by
    --> ⊢ (fun x => (ip u) (⋯.sl s x)) (x ∘ ⇑p) = sg p * (fun x => (ip u) (⋯.sl s x)) x
    rw [← smul_eq_mul, ← map_smul]; /-> ⊢ (fun x => (ip u) (⋯.sl s x)) (x ∘ ⇑p) = (ip u) (sg p • ⋯.sl s x) -/ exact congrArg (ip u) (Nice.ext fun y => f.anti.cn _ p x)
def an (s : Bool) : C →ₗ[ℝ] V (n + 1) →ₗ[ℝ] V n := by
  refine LinearMap.mk₂ ℝ (an0 s) ?_ ?_ ?_ ?_ <;> intro a b c <;> ext x
  --> a b : C;  c : V (n + 1);  x : Fin n → Om  ⊢ (an0 s (a + b) c) x = (an0 s a c + an0 s b c) x
  · exact ip.map_add₂ a b _
  --> a : ℝ;  b : C;  c : V (n + 1);  x : Fin n → Om  ⊢ (an0 s (a • b) c) x = (a • an0 s b c) x
  · exact ip.map_smul₂ a b _
  --> a : C;  b c : V (n + 1);  x : Fin n → Om  ⊢ (an0 s a (b + c)) x = (an0 s a b + an0 s a c) x
  · exact map_add (ip a) (b.good.sl s x) (c.good.sl s x)
  --> a : ℝ;  b : C;  c : V (n + 1);  x : Fin n → Om  ⊢ (an0 s b (a • c)) x = (a • an0 s b c) x
  · exact map_smul (ip b) a (c.good.sl s x)
lemma an_ip (s u) (f : V (n + 1)) (x) : an s u f x = ip u (f.good.sl s x) := rfl
lemma an_ap (s u) (f : V (n + 1)) (x) : an s u f x = ∫ y, u y * f (cn (y, s) x) := rfl
lemma Good.scs2 {f : Fn (n + 2)} (h : Good f) (s t x) : HasCompactSupport fun y : Space × Space => f (cn (y.1, s) (cn (y.2, t) x)) :=
  h.2.elim fun R h => hcs R fun _ k => (lt_max_iff.1 k).elim (fun k => h _ 0 k) fun k => h _ (Fin.succ 0) k
def Good.sl2 {f : Fn (n + 2)} (h : Good f) (s t : Bool) (x : Fin n → Om) : Nice (Space × Space) :=
  have c : Continuous fun y : Space × Space => f (cn (y.1, s) (cn (y.2, t) x)) := h.1.comp (by fun_prop)
  nice _ (.ofc c (h.scs2 s t x)) (c.integrable_of_hasCompactSupport (h.scs2 s t x))
def ten : C →ₗ[ℝ] C →ₗ[ℝ] Nice (Space × Space) := by
  refine LinearMap.mk₂ ℝ (fun f g => nice (fun x => f x.1 * g x.2) ((f.bc.comp continuous_fst).mul (g.bc.comp continuous_snd)) (f.int.mul_prod g.int)) ?_ ?_ ?_ ?_ <;>
  intros <;> ext <;> simp only [nice_ap, add_ap, smul_ap] <;> ring
@[simp] lemma ten_ap (f g x) : ten f g x = f x.1 * g x.2 := rfl
lemma an2_ip (s t u v) (f : V (n + 2)) (x) : an t v (an s u f) x = ip (ten u v) (f.good.sl2 s t x) := by
  refine Eq.trans ?_ (integral_prod_symm _ (mul (ten u v) (f.good.sl2 s t x)).int).symm
  --> ⊢ (((an t) v) (((an s) u) f)) x = ∫ (y : Space) (x_1 : Space), ((mul ((ten u) v)) (⋯.sl2 s t x)) (x_1, y)
  simp only [an_ap, ← integral_const_mul]; congr! 4; simp [Good.sl2]; /-> x✝¹ x✝ : Space  ⊢ v x✝¹ * (u x✝ * f (cn (x✝, s) (cn (x✝¹, t) x))) = u x✝ * v x✝¹ * f (cn (x✝, s) (cn (x✝¹, t) x)) -/ ring
def sw : Nice (Space × Space) →ₗ[ℝ] Nice (Space × Space) := pull Prod.swap continuous_swap Measure.measurePreserving_swap
@[simp] lemma sw_ap (f x) : sw f x = f x.swap := rfl
lemma ip_sw (f g) : ip (sw f) (sw g) = ip f g := ip_pull _ _ _ _ _
@[simp] lemma sw_ten (f g) : sw (ten f g) = ten g f := by ext; /-> x✝ : Space × Space  ⊢ (sw ((ten f) g)) x✝ = ((ten g) f) x✝ -/ simp [mul_comm]
lemma aa (s t u v) (f : V (n + 2)) : an t v (an s u f) = -an s u (an t v f) := by
  ext x
  --> x : Fin n → Om  ⊢ (((an t) v) (((an s) u) f)) x = (-((an s) u) (((an t) v) f)) x
  rw [V.neg_ap, an2_ip, an2_ip, ← ip_sw, sw_ten, ← map_neg]; congr 1; ext y
  --> y : Space × Space  ⊢ (sw (⋯.sl2 s t x)) y = (-⋯.sl2 t s x) y
  have := f.anti (Equiv.swap 0 1) (cn (y.1, t) (cn (y.2, s) x))
  --> this : f (cn (y.1, t) (cn (y.2, s) x) ∘ ⇑(Equiv.swap 0 1)) = sg (Equiv.swap 0 1) * f (cn (y.1, t) (cn (y.2, s) x))
  rw [show sg (Equiv.swap (0 : Fin (n + 2)) 1) = -1 by simp [sg], neg_one_mul] at this
  --> this : f (cn (y.1, t) (cn (y.2, s) x) ∘ ⇑(Equiv.swap 0 1)) = -f (cn (y.1, t) (cn (y.2, s) x))
  exact (congrArg f (Matrix.cons_cons_comp_swap_zero_one _ _ _).symm).trans this
def db (s t : Bool) : ℝ := if s = t then 1 else 0
def tn (u : Om → ℝ) (f : Fn n) : Fn (n + 1) := fun x => u (x 0) * f (x ∘ Fin.succ)
def asym (f : Fn n) : Fn n := fun x => ∑ p : Equiv.Perm (Fin n), sg p * f (x ∘ p)
lemma asym_anti (f : Fn n) : Anti (asym f) := fun p x => by
  --> ⊢ asym f (x ∘ ⇑p) = sg p * asym f x
  unfold asym; rw [mul_sum]
  --> ⊢ ∑ p_1, sg p_1 * f ((x ∘ ⇑p) ∘ ⇑p_1) = ∑ i, sg p * (sg i * f (x ∘ ⇑i))
  refine Fintype.sum_equiv (Equiv.mulLeft p) _ _ fun q => ?_
  --> q : Equiv.Perm (Fin n)
  --> ⊢ sg q * f ((x ∘ ⇑p) ∘ ⇑q) = sg p * (sg ((Equiv.mulLeft p) q) * f (x ∘ ⇑((Equiv.mulLeft p) q)))
  simp [sg_mul, ← mul_assoc, sg_sq, Function.comp_assoc]
lemma Good.asym {f : Fn n} (h : Good f) : Good (asym f) := Good.sum _ fun p => (h.perm p).mul continuous_const
def so1 (s : Bool) (u : C) (y : Om) : ℝ := db y.2 s * u y.1
lemma good_tn (s) {u} (h : CS u) (f : V n) : Good (tn (so1 s u) f) := by
  obtain ⟨c, R, k⟩ := f.good; obtain ⟨T, h⟩ := h
  --> c : Continuous ⇑f;  R : ℝ;  k : Sup R ⇑f;  T : ℝ;  h : ∀ (x : Space), T < ‖x‖ → u x = 0
  have : Continuous (so1 s u) := ((continuous_of_discreteTopology (f := (db · s))).comp continuous_snd).mul (by fun_prop)
  refine ⟨by unfold tn; fun_prop, max T R, fun x i a => ?_⟩
  --> x : Fin (n + 1) → Om;  i : Fin (n + 1);  a : max T R < ‖(x i).1‖  ⊢ tn (so1 s u) (⇑f) x = 0
  rw [max_lt_iff] at a
  --> a : T < ‖(x i).1‖ ∧ R < ‖(x i).1‖
  cases i using Fin.cases with
  --> a : T < ‖(x 0).1‖ ∧ R < ‖(x 0).1‖
  | zero => simp [tn, so1, h _ a.1]
  --> i : Fin n;  a : T < ‖(x i.succ).1‖ ∧ R < ‖(x i.succ).1‖
  | succ i => simp [tn, k (x ∘ Fin.succ) i a.2]
def cr (s : Bool) {u : C} (h : CS u) (f : V n) : V (n + 1) :=
  (n.factorial : ℝ)⁻¹ • mkV _ (good_tn s h f).asym (asym_anti _)
lemma adj (s) {u} (h : CS u) (f : V n) (g) : vp (cr s h f) g = vp f (an s u g) := by
  have G := g.good.mul (good_tn s h f).1
  --> G : Good fun x => tn (so1 s u) (⇑f) x * g x
  have e (x) : asym (tn (so1 s u) f) x * g x = ∑ p : Equiv.Perm _, tn (so1 s u) f (x ∘ p) * g (x ∘ p) := by
    rw [asym, sum_mul]; congr! 1 with p; rw [g.anti p]; /-> p : Equiv.Perm (Fin (n + 1));  a✝ : p ∈ univ  ⊢ sg p * tn (so1 s u) (⇑f) (x ∘ ⇑p) * g x = tn (so1 s u) (⇑f) (x ∘ ⇑p) * (sg p * g x) -/ ring
  --> e : ∀ (x : Fin (n + 1) → Om), asym (tn (so1 s u) ⇑f) x * g x = ∑ p, tn (so1 s u) (⇑f) (x ∘ ⇑p) * g (x ∘ ⇑p)
  have e2 (t x) : ∫ y, tn (so1 s u) f (cn (y, t) x) * g (cn (y, t) x) = db t s * (f x * an s u g x) ∨ t ≠ s := by
    rw [or_iff_not_imp_right, not_not]; rintro rfl
    --> G : Good fun x => tn (so1 t u) (⇑f) x * g x
    --> e : ∀ (x : Fin (n + 1) → Om), asym (tn (so1 t u) ⇑f) x * g x = ∑ p, tn (so1 t u) (⇑f) (x ∘ ⇑p) * g (x ∘ ⇑p)
    --> ⊢ ∫ (y : Space), tn (so1 t u) (⇑f) (cn (y, t) x) * g (cn (y, t) x) = db t t * (f x * (((an t) u) g) x)
    simp only [an_ap, ← integral_const_mul]; congr! 2; simp [tn, so1, Function.comp_def]; /-> x✝ : Space  ⊢ (db t t * u x✝ * f fun x_1 => x x_1) * g (cn (x✝, t) x) = db t t * (f x * (u x✝ * g (cn (x✝, t) x))) -/ ring
  have e3 (t x) : ∫ y, tn (so1 s u) f (cn (y, t) x) * g (cn (y, t) x) = db t s * (f x * an s u g x) :=
    (e2 t x).elim id fun h => by simp [tn, so1, db, h]
  rw [cr, map_smul, LinearMap.smul_apply, vp_def, vp_def]
  --> ⊢ (↑n.factorial)⁻¹ • ((J fun x => (mkV (asym (tn (so1 s u) ⇑f)) ⋯ ⋯) x * g x) / ↑(n + 1).factorial) = (J fun x => f x * (((an s) u) g) x) / ↑n.factorial
  simp only [mkV_ap, e]
  --> ⊢ (↑n.factorial)⁻¹ • ((J fun x => ∑ p, tn (so1 s u) (⇑f) (x ∘ ⇑p) * g (x ∘ ⇑p)) / ↑(n + 1).factorial) = …
  rw [J_sum _ G.perm]
  --> ⊢ (↑n.factorial)⁻¹ • ((∑ i, J fun x => tn (so1 s u) (⇑f) (x ∘ ⇑i) * g (x ∘ ⇑i)) / ↑(n + 1).factorial) = …
  simp only [J_perm fun x => tn (so1 s u) f x * g x, J_succ G, e3, J_mul]
  --> ⊢ (↑n.factorial)⁻¹ • ((∑ x, ∑ x, db x s * J fun x => f x * (((an s) u) g) x) / ↑(n + 1).factorial) = …
  simp only [db, ite_mul, zero_mul, sum_ite_eq', mem_univ, if_true, sum_const, card_univ, Fintype.card_perm, Fintype.card_fin, nsmul_eq_mul, smul_eq_mul]
  --> ⊢ (↑n.factorial)⁻¹ * (↑(n + 1).factorial * (1 * J fun x => f x * (((an s) u) g) x) / ↑(n + 1).factorial) = …
  field_simp
lemma cr_ap (s) {u} (h : CS u) (f : V n) (x) :
    cr s h f x = ∑ i, sg (Equiv.swap 0 i) * so1 s u (x i) * f (x ∘ Equiv.swap 0 i ∘ Fin.succ) := by
  simp only [cr, V.smul_ap, mkV_ap, asym]
  --> ⊢ (↑n.factorial)⁻¹ * ∑ p, sg p * tn (so1 s u) (⇑f) (x ∘ ⇑p) = …
  rw [← Equiv.Perm.decomposeFin.symm.sum_comp, Fintype.sum_prod_type, mul_sum]
  --> ⊢ ∑ i, (↑n.factorial)⁻¹ * ∑ y, sg (Equiv.Perm.decomposeFin.symm (i, y)) * tn (so1 s u) (⇑f) (x ∘ ⇑(Equiv.Perm.decomposeFin.symm (i, y))) = …
  refine sum_congr rfl fun i _ => ?_
  --> i : Fin n.succ;  x✝ : i ∈ univ
  --> ⊢ (↑n.factorial)⁻¹ * ∑ y, sg (Equiv.Perm.decomposeFin.symm (i, y)) * tn (so1 s u) (⇑f) (x ∘ ⇑(Equiv.Perm.decomposeFin.symm (i, y))) = sg (Equiv.swap 0 i) * so1 s u (x i) * f (x ∘ ⇑(Equiv.swap 0 i) ∘ Fin.succ)
  rw [sum_eq_card_nsmul (b := sg (Equiv.swap 0 i) * so1 s u (x i) * f (x ∘ Equiv.swap 0 i ∘ Fin.succ))]
  --> ⊢ (↑n.factorial)⁻¹ * #univ • (sg (Equiv.swap 0 i) * so1 s u (x i) * …) = sg (Equiv.swap 0 i) * so1 s u (x i) * f (x ∘ ⇑(Equiv.swap 0 i) ∘ Fin.succ)
  · simp [Fintype.card_perm]; /-> ⊢ (↑n.factorial)⁻¹ * (↑n.factorial * …) = … -/ field_simp
  --> ⊢ ∀ a ∈ univ, sg (Equiv.Perm.decomposeFin.symm (i, a)) * tn (so1 s u) (⇑f) (x ∘ ⇑(Equiv.Perm.decomposeFin.symm (i, a))) = …
  intro p _
  --> p : Equiv.Perm (Fin n);  a✝ : p ∈ univ
  --> ⊢ sg (Equiv.Perm.decomposeFin.symm (i, p)) * tn (so1 s u) (⇑f) (x ∘ ⇑(Equiv.Perm.decomposeFin.symm (i, p))) = …
  have : (x ∘ Equiv.Perm.decomposeFin.symm (i, p)) ∘ Fin.succ = (x ∘ Equiv.swap 0 i ∘ Fin.succ) ∘ p := by funext j; /-> j : Fin n  ⊢ ((x ∘ ⇑(Equiv.Perm.decomposeFin.symm (i, p))) ∘ Fin.succ) j = ((x ∘ ⇑(Equiv.swap 0 i) ∘ Fin.succ) ∘ ⇑p) j -/ simp
  rw [tn, this, f.anti, sg_dec, Function.comp_apply, Equiv.Perm.decomposeFin_symm_apply_zero]
  --> ⊢ sg (Equiv.swap 0 i) * sg p * (so1 s u (x i) * (sg p * …)) = sg (Equiv.swap 0 i) * so1 s u (x i) * f (x ∘ ⇑(Equiv.swap 0 i) ∘ Fin.succ)
  have := sg_sq p; /-> this : sg p * sg p = 1 -/ grind
lemma ac (s t v) {u} (h : CS u) (f : V (n + 1)) : an t v (cr s h f) = (db t s * ip v u) • f - cr s h (an t v f) := by
  ext x
  --> x : Fin (n + 1) → Om
  --> ⊢ (((an t) v) (cr s h f)) x = ((db t s * (ip v) u) • f - cr s h (((an t) v) f)) x
  have : (cr s h f).good.sl t x = (db t s * f x) • u - ∑ i, (sg (Equiv.swap 0 i) * so1 s u (x i)) • f.good.sl t (x ∘ Equiv.swap 0 i ∘ Fin.succ) := by
    ext y
    --> y : Space  ⊢ (⋯.sl t x) y = ((db t s * f x) • u - …) y
    simp only [Good.sl, cc, nice_ap, sub_ap, smul_ap, sum_ap, cr_ap]
    --> ⊢ ∑ i, sg (Equiv.swap 0 i) * so1 s u (cn (y, t) x i) * f (cn (y, t) x ∘ ⇑(Equiv.swap 0 i) ∘ Fin.succ) = db t s * f x * u y - ∑ i, sg (Equiv.swap 0 i) * so1 s u (x i) * f (cn (y, t) (x ∘ ⇑(Equiv.swap 0 i) ∘ Fin.succ))
    rw [Fin.sum_univ_succ, sub_eq_add_neg, ← sum_neg_distrib]; congr 1
    --> ⊢ sg (Equiv.swap 0 0) * so1 s u (cn (y, t) x 0) * f (cn (y, t) x ∘ ⇑(Equiv.swap 0 0) ∘ Fin.succ) = db t s * f x * u y
    · simp [sg, so1, Function.comp_def]; /-> ⊢ (db t s * u y * f fun x_1 => x x_1) = db t s * f x * u y -/ ring
    --> ⊢ ∑ i, sg (Equiv.swap 0 i.succ) * so1 s u (cn (y, t) x i.succ) * f (cn (y, t) x ∘ ⇑(Equiv.swap 0 i.succ) ∘ Fin.succ) = ∑ x_1, -(sg (Equiv.swap 0 x_1) * so1 s u (x x_1) * f (cn (y, t) (x ∘ ⇑(Equiv.swap 0 x_1) ∘ Fin.succ)))
    refine sum_congr rfl fun i _ => ?_
    --> i : Fin (n + 1);  x✝ : i ∈ univ
    --> ⊢ … = -(sg (Equiv.swap 0 i) * so1 s u (x i) * f (cn (y, t) (x ∘ ⇑(Equiv.swap 0 i) ∘ Fin.succ)))
    have : cn (y, t) x ∘ Equiv.swap 0 i.succ ∘ Fin.succ = cn (y, t) (x ∘ Equiv.swap 0 i ∘ Fin.succ) ∘ Equiv.swap 0 i := by
      funext j
      --> j : Fin (n + 1)  ⊢ (cn (y, t) x ∘ ⇑(Equiv.swap 0 i.succ) ∘ Fin.succ) j = (… ∘ ⇑(Equiv.swap 0 i)) j
      obtain ⟨j, rfl⟩ := (Equiv.swap 0 i).surjective j
      --> ⊢ … ((Equiv.swap 0 i) j) = … ((Equiv.swap 0 i) j)
      cases j using Fin.cases with
      --> ⊢ … ((Equiv.swap 0 i) 0) = … ((Equiv.swap 0 i) 0)
      | zero => simp
      | succ j =>
        --> j : Fin n  ⊢ … ((Equiv.swap 0 i) j.succ) = … ((Equiv.swap 0 i) j.succ)
        simp only [Function.comp_apply, Equiv.swap_apply_self, cnS]
        --> ⊢ cn (y, t) x ((Equiv.swap 0 i.succ) ((Equiv.swap 0 i) j.succ).succ) = x ((Equiv.swap 0 i) j.succ)
        rw [Equiv.swap_apply_of_ne_of_ne (Fin.succ_ne_zero _) (by simp [Equiv.swap_apply_eq_iff]), cnS]
    rw [this, f.anti, show sg (Equiv.swap 0 i.succ) = -1 by simp [sg, (Fin.succ_ne_zero i).symm], cnS]; /-> ⊢ -1 * so1 s u (x i) * (sg (Equiv.swap 0 i) * …) = -(sg (Equiv.swap 0 i) * so1 s u (x i) * f (cn (y, t) (x ∘ ⇑(Equiv.swap 0 i) ∘ Fin.succ))) -/ ring
  rw [an_ip, this]; simp [cr_ap, an_ip]; /-> ⊢ db t s * f x * (ip v) u = db t s * (ip v) u * f x -/ ring
lemma bessel1 (M : ℕ) (u : ℕ → C) (h : ∀ i < M, ∀ j < M, ip (u i) (u j) = dl i j) (f : C) :
    ∑ p ∈ range M, ip (u p) f * ip (u p) f ≤ ip f f := by
  have := ip_sq one_pos (∑ p ∈ range M, ip (u p) f • u p) (-f)
  --> this : 0 ≤ 1 * (ip (-f)) (-f) + 2 * (ip (∑ p ∈ range M, (ip (u p)) f • u p)) (-f) + (ip (∑ p ∈ range M, (ip (u p)) f • u p)) (∑ p ∈ range M, (ip (u p)) f • u p) / 1
  simp only [← mem_range] at h
  --> h : ∀ i ∈ range M, ∀ j ∈ range M, (ip (u i)) (u j) = dl i j
  simp +contextual only [bil_sum, h, dl, mul_ite, ite_mul, mul_zero, zero_mul, sum_ite_eq, if_true] at this
  --> this : 0 ≤ … + (∑ x ∈ range M, (ip (u x)) f * 1 * (ip (u x)) f) / 1
  simp at this; /-> this : 0 ≤ (ip f) f + -(2 * ∑ x ∈ range M, (ip (u x)) f * (ip (u x)) f) + ∑ x ∈ range M, (ip (u x)) f * (ip (u x)) f -/ linarith
lemma bessel (M : ℕ) (u : ℕ → C) (h : ∀ i < M, ∀ j < M, ip (u i) (u j) = dl i j) (f : V (n + 1)) :
    ∑ p ∈ range M, ∑ s, vp (an s (u p) f) (an s (u p) f) ≤ (n + 1) * vp f f := by
  have : (n + 1) * vp f f = J (fun x => f x * f x) / n.factorial := by
    rw [vp_def, Nat.factorial_succ]; push_cast; /-> ⊢ (↑n + 1) * ((J fun x => f x * f x) / ((↑n + 1) * ↑n.factorial)) = (J fun x => f x * f x) / ↑n.factorial -/ field_simp
  rw [this, sum_comm, J_succ (f.gm f)]; simp only [vp_def, ← sum_div]; gcongr with s
  --> s : Bool;  a✝ : s ∈ univ
  --> ⊢ (∑ i ∈ range M, J fun x => (((an s) (u i)) f) x * (((an s) (u i)) f) x) ≤ J fun x => ∫ (y : Space), f (cn (y, s) x) * f (cn (y, s) x)
  rw [← J_sum _ fun _ => V.gm _ _]
  --> ⊢ (J fun x => ∑ i ∈ range M, …) ≤ …
  exact J_mono (.sum _ fun _ => V.gm _ _) ((f.gm f).itg s) fun x => bessel1 M u h (f.good.sl s x)
lemma an_congr (f : V (n + 1)) : ∃ R, ∀ u v : C, (∀ x, ‖x‖ ≤ R → u x = v x) → ∀ s, an s u f = an s v f := by
  refine f.good.2.imp fun R h u v e s => ?_
  --> R : ℝ;  h : Sup R ⇑f;  u v : C;  e : ∀ (x : Space), ‖x‖ ≤ R → u x = v x;  s : Bool
  ext x; simp only [an_ap]; congr 1; funext y
  --> x : Fin n → Om;  y : Space  ⊢ u y * f (cn (y, s) x) = v y * f (cn (y, s) x)
  rcases lt_or_ge R ‖y‖ with k | k
  --> k : R < ‖y‖
  · simp [h (cn (y, s) x) 0 k]
  --> k : ‖y‖ ≤ R
  · rw [e y k]
attribute [irreducible] an cr vp
end P
end

noncomputable section
open MeasureTheory Finset
namespace P
set_option maxHeartbeats 2000000
set_option maxSynthPendingDepth 3
section
variable {n : ℕ}
lemma adj' (s) {u} (h : CS u) (f : V n) (g) : vp g (cr s h f) = vp (an s u g) f := by rw [vp_comm, adj, vp_comm]
lemma crcr (s t) {u v} (h : CS u) (k : CS v) (f g : V (n + 1)) :
    vp (cr s h f) (cr t k g) = db s t * ip u v * vp f g - vp (an t v f) (an s u g) := by
  rw [adj, ac]; /-> ⊢ (vp f) ((db s t * (ip u) v) • g - cr t k (((an s) u) g)) = … -/ simp [adj']
lemma pkv {α : Type} (s : Finset α) (v : α → V n) : PK s fun i j => vp (v i) (v j) := PK.gram vp vp_pos s v
end
variable (Ψ : V 18)
def g1 (a b : C) : ℝ := ∑ s, vp (an s a Ψ) (an s b Ψ)
def W4 (s t s' t' : Bool) (a b c d : C) : ℝ := vp (an t b (an s a Ψ)) (an t' d (an s' c Ψ))
def D (a b c d : C) : ℝ := ∑ s, ∑ t, vp (an t b (an s a Ψ)) (an t d (an s c Ψ))
lemma g1_comm (a b) : g1 Ψ a b = g1 Ψ b a := sum_congr rfl fun _ _ => vp_comm _ _
lemma D_comm (a b c d) : D Ψ a b c d = D Ψ c d a b := sum_congr rfl fun _ _ => sum_congr rfl fun _ _ => vp_comm _ _
lemma D_swap (a b c d) : D Ψ a b c d = D Ψ b a d c := by
  rw [D, sum_comm]; /-> ⊢ ∑ y, ∑ x, (vp (((an y) b) (((an x) a) Ψ))) (((an y) d) (((an x) c) Ψ)) = D Ψ b a d c -/ simp only [D, aa _ _ a b, aa _ _ c d, map_neg, LinearMap.neg_apply, neg_neg]
def Ln (F : C → ℝ) : Prop := IsLinearMap ℝ F
lemma Ln.sum {F} (h : Ln F) {α : Type} (s : Finset α) (c : α → ℝ) (f : α → C) : F (∑ i ∈ s, c i • f i) = ∑ i ∈ s, c i * F (f i) := by
  exact (map_sum (IsLinearMap.mk' F h) (fun i => c i • f i) s).trans (sum_congr rfl fun _ _ => h.2 _ _)
def Bil (F : C → C → ℝ) : Prop := (∀ b, Ln (F · b)) ∧ ∀ a, Ln (F a)
lemma Bil.sum {F} (h : Bil F) (s t : Finset ℕ) (c d : ℕ → ℝ) (f g : ℕ → C) :
    F (∑ i ∈ s, c i • f i) (∑ i ∈ t, d i • g i) = ∑ i ∈ s, ∑ j ∈ t, c i * d j * F (f i) (g j) := by
  rw [(h.1 _).sum]; /-> ⊢ ∑ i ∈ s, c i * F (f i) (∑ i ∈ t, d i • g i) = ∑ i ∈ s, ∑ j ∈ t, c i * d j * F (f i) (g j) -/ simp only [(h.2 _).sum, mul_sum, mul_assoc]
def NK (I K : ℕ × ℕ) (x y : C) : ℝ := (2 * dl I.1 K.1 * dl I.2 K.2 - dl I.1 K.2 * dl I.2 K.1) * g1 Ψ x y
def FK (u : ℕ → C) (I K : ℕ × ℕ) (x y : C) : ℝ := 2 * dl I.1 K.1 * D Ψ x (u K.2) (u I.2) y - dl I.1 K.2 * D Ψ x (u K.1) (u I.2) y
  - dl I.2 K.1 * D Ψ x (u K.2) (u I.1) y - dl I.2 K.2 * D Ψ x (u K.1) y (u I.1)
macro "lin" : tactic => `(tactic| (intros; constructor <;> intros <;>
  simp only [NK, FK, D, g1, Fintype.sum_bool, map_add, map_smul, LinearMap.add_apply, LinearMap.smul_apply, smul_eq_mul] <;> ring))
lemma bil_g : Bil (g1 Ψ) := by constructor <;> lin
lemma bil_N (I K) : Bil (NK Ψ I K) := by constructor <;> lin
lemma bil_F (u I K) : Bil (FK Ψ u I K) := by constructor <;> lin
def Eqv (u v : ℕ → C) : Prop := (∀ i s, an s (u i) Ψ = an s (v i) Ψ) ∧ ∀ i s t f, an s (u i) (an t f Ψ) = an s (v i) (an t f Ψ)
lemma dil (n : ℕ) (f : ℕ → C) (S : ℕ → ℕ → ℝ) (hs : ∀ i j, S i j = S j i)
    (h : PK (range n) fun i j => S i j - ip (f i) (f j)) :
    ∃ g : ℕ → C, (∀ i, CS (g i)) ∧ Eqv Ψ f g ∧ ∀ i < n, ∀ j < n, ip (g i) (g j) = S i j := by
  obtain ⟨R, k⟩ := an_congr Ψ
  --> R : ℝ
  --> k : ∀ (u v : C), (∀ (x : Space), ‖x‖ ≤ R → u x = v x) → ∀ (s : Bool), ((an s) u) Ψ = ((an s) v) Ψ
  obtain ⟨g, a, b, c⟩ := dilate R n f S hs h
  --> g : ℕ → C;  a : ∀ (i : ℕ), CS (g i);  b : ∀ (i : ℕ) (x : Space), ‖x‖ ≤ R → (g i) x = (f i) x
  --> c : ∀ i < n, ∀ j < n, (ip (g i)) (g j) = S i j
  exact ⟨g, a, ⟨fun i s => (k _ _ (b i) s).symm, fun i s t x => by rw [aa, ← k _ _ (b i), ← aa]⟩, c⟩
def Sub1 (M : ℕ) (u : ℕ → C) : Prop := PK (range M) fun i j => dl i j - ip (u i) (u j)
abbrev sq2 (M : ℕ) := range M ×ˢ range M
lemma db1 : (∀ s, db s s = 1) ∧ db true false = 0 ∧ db false true = 0 := by simp [db]
lemma PK.c2 {M} {K L : ℕ × ℕ → ℕ × ℕ → ℝ} (h : PK (sq2 M) K) (e : ∀ p < M, ∀ q < M, ∀ r < M, ∀ s < M, K (p, q) (r, s) = L (p, q) (r, s)) : PK (sq2 M) L :=
  h.congr fun i a j b => by simp at a b; /-> a : i.1 < M ∧ i.2 < M;  b : j.1 < M ∧ j.2 < M  ⊢ K i j = L i j -/ exact e _ a.1 _ a.2 _ b.1 _ b.2
variable {M : ℕ} {u : ℕ → C}
lemma c_g : PK (range M) fun p q => g1 Ψ (u p) (u q) := PK.sum _ fun _ => pkv _ _
lemma c_h (h : Sub1 M u) : PK (range M) fun p q => 2 * dl p q * vp Ψ Ψ - g1 Ψ (u p) (u q) := by
  obtain ⟨v, c, ⟨e, e'⟩, o⟩ := dil Ψ M u dl dl_comm h
  --> v : ℕ → C;  c : ∀ (i : ℕ), CS (v i);  o : ∀ i < M, ∀ j < M, (ip (v i)) (v j) = dl i j
  --> e : ∀ (i : ℕ) (s : Bool), ((an s) (u i)) Ψ = ((an s) (v i)) Ψ
  --> e' : ∀ (i : ℕ) (s t : Bool) (f : C), ((an s) (u i)) (((an t) f) Ψ) = ((an s) (v i)) (((an t) f) Ψ)
  refine (PK.sum univ fun s => pkv _ fun p => cr s (c p) Ψ).congr fun p hp q hq => ?_
  --> p : ℕ;  hp : p ∈ range M;  q : ℕ;  hq : q ∈ range M
  --> ⊢ ∑ b, (vp (cr b ⋯ Ψ)) (cr b ⋯ Ψ) = 2 * dl p q * (vp Ψ) Ψ - g1 Ψ (u p) (u q)
  rw [g1_comm]; simp only [crcr, g1, e, o p (mem_range.1 hp) q (mem_range.1 hq), Fintype.sum_bool, db1]; /-> ⊢ 1 * dl p q * (vp Ψ) Ψ - (vp (((an true) (v q)) Ψ)) (((an true) (v p)) Ψ) + (1 * dl p q * (vp Ψ) Ψ - (vp (((an false) (v q)) Ψ)) (((an false) (v p)) Ψ)) = 2 * dl p q * (vp Ψ) Ψ - ((vp (((an true) (v q)) Ψ)) (((an true) (v p)) Ψ) + (vp (((an false) (v q)) Ψ)) (((an false) (v p)) Ψ)) -/ ring
lemma pkb {n : ℕ} (o : ∀ i < M, ∀ j < M, ip (u i) (u j) = dl i j) (f : ℕ → V (n + 1)) :
    PK (range M) fun p q => (n + 1) * vp (f p) (f q) - ∑ r ∈ range M, ∑ s, vp (an s (u r) (f p)) (an s (u r) (f q)) := by
  refine (PK.gram (V := V (n + 1)) ((n + 1 : ℝ) • vp - ∑ r ∈ range M, ∑ s, vp.compl₁₂ (an s (u r)) (an s (u r))) (fun v => by simpa using bessel M u o v) (range M) f).congr ?_
  --> ⊢ ∀ i ∈ range M, ∀ j ∈ range M, (((↑n + 1) • vp - ∑ r ∈ range M, ∑ s, vp.compl₁₂ ((an s) (u r)) ((an s) (u r))) (f i)) (f j) = (↑n + 1) * (vp (f i)) (f j) - ∑ r ∈ range M, ∑ s, (vp (((an s) (u r)) (f i))) (((an s) (u r)) (f j))
  intros; /-> a✝¹ : i✝ ∈ range M;  a✝ : j✝ ∈ range M  ⊢ (… (f i✝)) (f j✝) = (↑n + 1) * (vp (f i✝)) (f j✝) - ∑ r ∈ range M, ∑ s, (vp (((an s) (u r)) (f i✝))) (((an s) (u r)) (f j✝)) -/ simp
lemma c_N (h : Sub1 M u) : PK (range M) fun p q => 17 * g1 Ψ (u p) (u q) - ∑ r ∈ range M, D Ψ (u p) (u r) (u q) (u r) := by
  obtain ⟨v, c, ⟨e, e'⟩, o⟩ := dil Ψ M u dl dl_comm h
  --> v : ℕ → C;  c : ∀ (i : ℕ), CS (v i);  o : ∀ i < M, ∀ j < M, (ip (v i)) (v j) = dl i j
  --> e : ∀ (i : ℕ) (s : Bool), ((an s) (u i)) Ψ = ((an s) (v i)) Ψ
  --> e' : ∀ (i : ℕ) (s t : Bool) (f : C), ((an s) (u i)) (((an t) f) Ψ) = ((an s) (v i)) (((an t) f) Ψ)
  refine (PK.sum univ fun s => pkb o fun p => an s (v p) Ψ).congr fun p hp q hq => ?_
  --> p : ℕ;  hp : p ∈ range M;  q : ℕ;  hq : q ∈ range M
  --> ⊢ ∑ b, ((↑16 + 1) * (vp (((an b) (v p)) Ψ)) (((an b) (v q)) Ψ) - ∑ r ∈ range M, ∑ s, (vp (((an s) (v r)) (((an b) (v p)) Ψ))) (((an s) (v r)) (((an b) (v q)) Ψ))) = …
  simp only [g1, D, e, e', Fintype.sum_bool, sum_add_distrib]; push_cast; ring
lemma c_H (h : Sub1 M u) : PK (range M) fun p q => dl p q * (36 * vp Ψ Ψ - 2 * ∑ r ∈ range M, g1 Ψ (u r) (u r))
    - (17 * g1 Ψ (u p) (u q) - ∑ r ∈ range M, D Ψ (u p) (u r) (u q) (u r)) := by
  obtain ⟨v, c, ⟨e, e'⟩, o⟩ := dil Ψ M u dl dl_comm h
  --> v : ℕ → C;  c : ∀ (i : ℕ), CS (v i);  o : ∀ i < M, ∀ j < M, (ip (v i)) (v j) = dl i j
  --> e : ∀ (i : ℕ) (s : Bool), ((an s) (u i)) Ψ = ((an s) (v i)) Ψ
  --> e' : ∀ (i : ℕ) (s t : Bool) (f : C), ((an s) (u i)) (((an t) f) Ψ) = ((an s) (v i)) (((an t) f) Ψ)
  refine (PK.sum univ fun s => pkb o fun p => cr s (c p) Ψ).congr fun p hp q hq => ?_
  --> p : ℕ;  hp : p ∈ range M;  q : ℕ;  hq : q ∈ range M
  --> ⊢ ∑ b, ((↑18 + 1) * (vp (cr b ⋯ Ψ)) (cr b ⋯ Ψ) - ∑ r ∈ range M, ∑ s, (vp (((an s) (v r)) (cr b ⋯ Ψ))) (((an s) (v r)) (cr b ⋯ Ψ))) = …
  simp only [← mem_range] at o
  --> o : ∀ i ∈ range M, ∀ j ∈ range M, (ip (v i)) (v j) = dl i j
  have : ∀ r ∈ range M, ∑ s, ∑ t, vp (an t (v r) (cr s (c p) Ψ)) (an t (v r) (cr s (c q) Ψ)) =
      dl r p * (2 * dl r q * vp Ψ Ψ - g1 Ψ (u q) (u r)) - dl r q * g1 Ψ (u r) (u p) + 2 * dl p q * g1 Ψ (u r) (u r) - D Ψ (u p) (u r) (u q) (u r) := by
    intro r hr
    --> r : ℕ;  hr : r ∈ range M
    rw [D_comm, D_swap]
    --> ⊢ … = … - D Ψ (u r) (u q) (u r) (u p)
    simp only [ac, map_sub, map_smul, LinearMap.sub_apply, LinearMap.smul_apply, crcr]
    --> ⊢ ∑ x, ∑ x_1, ((db x_1 x * (ip (v r)) (v q)) • ((db x_1 x * (ip (v r)) (v p)) • (vp Ψ) Ψ - (vp (cr x ⋯ (((an x_1) (v r)) Ψ))) Ψ) - ((db x_1 x * (ip (v r)) (v p)) • (vp Ψ) (cr x ⋯ (((an x_1) (v r)) Ψ)) - (db x x * (ip (v p)) (v q) * (vp (((an x_1) (v r)) Ψ)) (((an x_1) (v r)) Ψ) - (vp (((an x) (v q)) (((an x_1) (v r)) Ψ))) (((an x) (v p)) (((an x_1) (v r)) Ψ))))) = …
    simp only [adj, adj', o, hp, hq, hr, g1, D, e, e', Fintype.sum_bool, db1, smul_eq_mul]; ring
  have d (p) (hp : p ∈ range M) (f : ℕ → ℝ) : ∑ r ∈ range M, dl r p * f r = f p := by simp [dl, hp, -mem_range]
  rw [sum_sub_distrib, sum_comm, sum_congr rfl this]
  --> ⊢ ∑ x, (↑18 + 1) * (vp (cr x ⋯ Ψ)) (cr x ⋯ Ψ) - ∑ x ∈ range M, (dl x p * (2 * dl x q * (vp Ψ) Ψ - g1 Ψ (u q) (u x)) - dl x q * g1 Ψ (u x) (u p) + 2 * dl p q * g1 Ψ (u x) (u x) - D Ψ (u p) (u x) (u q) (u x)) = …
  simp only [sum_sub_distrib, sum_add_distrib, d p hp, d q hq, ← mul_sum, g1_comm Ψ (u p) (u q)]
  --> ⊢ (↑18 + 1) * ∑ i, (vp (cr i ⋯ Ψ)) (cr i ⋯ Ψ) - (2 * dl p q * (vp Ψ) Ψ - g1 Ψ (u q) (u p) - g1 Ψ (u q) (u p) + 2 * dl p q * ∑ i ∈ range M, g1 Ψ (u i) (u i) - ∑ x ∈ range M, D Ψ (u p) (u x) (u q) (u x)) = dl p q * (36 * (vp Ψ) Ψ - 2 * ∑ i ∈ range M, g1 Ψ (u i) (u i)) - (17 * g1 Ψ (u q) (u p) - ∑ x ∈ range M, D Ψ (u p) (u x) (u q) (u x))
  simp only [crcr, o, hp, hq, g1, e, Fintype.sum_bool, db1]; push_cast; ring
lemma c_G1 (h : Sub1 M u) (m : ℕ × ℕ → ℝ) (k : ℝ) : 0 ≤ k * k * vp Ψ Ψ + 2 * k * ∑ I ∈ sq2 M, m I * g1 Ψ (u I.1) (u I.2) +
    ∑ I ∈ sq2 M, ∑ K ∈ sq2 M, m I * (dl I.1 K.1 * g1 Ψ (u I.2) (u K.2) + D Ψ (u I.2) (u K.1) (u I.1) (u K.2)) * m K := by
  obtain ⟨v, c, ⟨e, e'⟩, o⟩ := dil Ψ M u dl dl_comm h
  --> v : ℕ → C;  c : ∀ (i : ℕ), CS (v i);  o : ∀ i < M, ∀ j < M, (ip (v i)) (v j) = dl i j
  --> e : ∀ (i : ℕ) (s : Bool), ((an s) (u i)) Ψ = ((an s) (v i)) Ψ
  --> e' : ∀ (i : ℕ) (s t : Bool) (f : C), ((an s) (u i)) (((an t) f) Ψ) = ((an s) (v i)) (((an t) f) Ψ)
  have (f : V 18) : 0 ≤ k * k * vp Ψ Ψ + 2 * k * vp Ψ f + vp f f := (vp_pos (k • Ψ + f)).trans_eq (by simp [vp_comm f Ψ]; /-> f : V 18  ⊢ k * (k * (vp Ψ) Ψ + (vp Ψ) f) + (k * (vp Ψ) f + (vp f) f) = k * k * (vp Ψ) Ψ + 2 * k * (vp Ψ) f + (vp f) f -/ ring)
  refine (this (∑ I ∈ sq2 M, m I • ∑ s, cr s (c I.1) (an s (v I.2) Ψ))).trans_eq ?_
  --> ⊢ k * k * (vp Ψ) Ψ + 2 * k * (vp Ψ) (∑ I ∈ sq2 M, m I • ∑ s, cr s ⋯ (((an s) (v I.2)) Ψ)) + (vp (∑ I ∈ sq2 M, m I • ∑ s, cr s ⋯ (((an s) (v I.2)) Ψ))) (∑ I ∈ sq2 M, m I • ∑ s, cr s ⋯ (((an s) (v I.2)) Ψ)) = …
  congr 1
  --> ⊢ k * k * (vp Ψ) Ψ + 2 * k * (vp Ψ) (∑ I ∈ sq2 M, m I • ∑ s, cr s ⋯ (((an s) (v I.2)) Ψ)) = k * k * (vp Ψ) Ψ + 2 * k * ∑ I ∈ sq2 M, m I * g1 Ψ (u I.1) (u I.2)
  · simp only [map_sum, map_smul, adj', g1, e, smul_eq_mul]
  --> ⊢ (vp (∑ I ∈ sq2 M, m I • ∑ s, cr s ⋯ (((an s) (v I.2)) Ψ))) (∑ I ∈ sq2 M, m I • ∑ s, cr s ⋯ (((an s) (v I.2)) Ψ)) = ∑ I ∈ sq2 M, ∑ K ∈ sq2 M, m I * (dl I.1 K.1 * g1 Ψ (u I.2) (u K.2) + D Ψ (u I.2) (u K.1) (u I.1) (u K.2)) * m K
  rw [bil_sum]; refine sum_congr rfl fun I a => sum_congr rfl fun K b => ?_
  --> I : ℕ × ℕ;  a : I ∈ sq2 M;  K : ℕ × ℕ;  b : K ∈ sq2 M
  --> ⊢ m I * (vp (∑ s, cr s ⋯ (((an s) (v I.2)) Ψ))) (∑ s, cr s ⋯ (((an s) (v K.2)) Ψ)) * m K = …
  simp at a b
  --> a : I.1 < M ∧ I.2 < M;  b : K.1 < M ∧ K.2 < M
  simp only [Fintype.sum_bool, map_add, LinearMap.add_apply, crcr, o, a, b, g1, D, e, e', db1, aa _ _ (v I.1) (v K.2), map_neg]; ring
lemma c_G3 (h : Sub1 M u) : PK (sq2 M) fun I K => 3 * (dl I.1 K.1 * g1 Ψ (u I.2) (u K.2)) - D Ψ (u I.2) (u K.1) (u I.1) (u K.2) - 2 * D Ψ (u I.2) (u K.1) (u K.2) (u I.1) := by
  obtain ⟨v, c, ⟨e, e'⟩, o⟩ := dil Ψ M u dl dl_comm h
  --> v : ℕ → C;  c : ∀ (i : ℕ), CS (v i);  o : ∀ i < M, ∀ j < M, (ip (v i)) (v j) = dl i j
  --> e : ∀ (i : ℕ) (s : Bool), ((an s) (u i)) Ψ = ((an s) (v i)) Ψ
  --> e' : ∀ (i : ℕ) (s t : Bool) (f : C), ((an s) (u i)) (((an t) f) Ψ) = ((an s) (v i)) (((an t) f) Ψ)
  let E (s t) (I : ℕ × ℕ) := cr s (c I.1) (an t (v I.2) Ψ)
  refine ((pkv _ fun I => E true true I - E false false I).add (((pkv _ (E true false)).add (pkv _ (E false true))).smul zero_le_two)).c2 fun p a q b r a' s b' => ?_
  --> p : ℕ;  a : p < M;  q : ℕ;  b : q < M;  r : ℕ;  a' : r < M;  s : ℕ;  b' : s < M
  --> ⊢ (vp (E true true (p, q) - E false false (p, q))) (E true true (r, s) - E false false (r, s)) + 2 * ((vp (E true false (p, q))) (E true false (r, s)) + (vp (E false true (p, q))) (E false true (r, s))) = 3 * (dl (p, q).1 (r, s).1 * g1 Ψ (u (p, q).2) (u (r, s).2)) - D Ψ (u (p, q).2) (u (r, s).1) (u (p, q).1) (u (r, s).2) - 2 * D Ψ (u (p, q).2) (u (r, s).1) (u (r, s).2) (u (p, q).1)
  simp only [E, Fintype.sum_bool, map_sub, LinearMap.sub_apply, crcr, o, a, a', g1, D, e, e', db1, aa _ _ (v p) (v s), map_neg]; ring
lemma c_Q (h : Sub1 M u) : PK (sq2 M) fun I K => D Ψ (u I.1) (u I.2) (u K.1) (u K.2)
    + 2 * (dl I.1 K.1 * (dl I.2 K.2 * vp Ψ Ψ - g1 Ψ (u I.2) (u K.2))) + 2 * (dl I.2 K.2 * (dl I.1 K.1 * vp Ψ Ψ - g1 Ψ (u I.1) (u K.1)))
    - dl I.1 K.2 * (dl I.2 K.1 * vp Ψ Ψ - g1 Ψ (u I.2) (u K.1)) - dl I.2 K.1 * (dl I.1 K.2 * vp Ψ Ψ - g1 Ψ (u I.1) (u K.2)) := by
  obtain ⟨v, c, ⟨e, e'⟩, o⟩ := dil Ψ M u dl dl_comm h
  --> v : ℕ → C;  c : ∀ (i : ℕ), CS (v i);  o : ∀ i < M, ∀ j < M, (ip (v i)) (v j) = dl i j
  --> e : ∀ (i : ℕ) (s : Bool), ((an s) (u i)) Ψ = ((an s) (v i)) Ψ
  --> e' : ∀ (i : ℕ) (s t : Bool) (f : C), ((an s) (u i)) (((an t) f) Ψ) = ((an s) (v i)) (((an t) f) Ψ)
  refine (PK.sum univ fun s => PK.sum univ fun t => pkv _ fun I : ℕ × ℕ => cr t (c I.2) (cr s (c I.1) Ψ)).c2 fun p a q b r a' s b' => ?_
  --> p : ℕ;  a : p < M;  q : ℕ;  b : q < M;  r : ℕ;  a' : r < M;  s : ℕ;  b' : s < M  ⊢ (long)
  rw [D_comm]
  simp only [crcr, ac, map_sub, map_smul, LinearMap.sub_apply, LinearMap.smul_apply, g1_comm Ψ (u p), g1_comm Ψ (u q)]
  simp only [adj, adj', Fintype.sum_bool, o, a, a', b, b', g1, D, e, e', db1, dl_comm s p, aa _ _ (v p) (v q), aa _ _ (v r) (v s), map_neg, LinearMap.neg_apply, smul_eq_mul]; ring
def QF (F : ℕ × ℕ → ℕ × ℕ → C → C → ℝ) (x y : ℕ × ℕ → C) : ℝ := ∑ I ∈ sq2 9, ∑ K ∈ sq2 9, F I K (x I) (y K)
lemma sdl {n i : ℕ} (h : i < n) (f : ℕ → ℝ) : ∑ r ∈ range n, dl r i * f r = f i := by simp [dl, h]
lemma fsum (A B : ℕ × ℕ → ℕ × ℕ → ℕ → ℕ → ℝ) : ∑ I ∈ sq2 9, ∑ K ∈ sq2 9, (2 * dl I.1 K.1 * A I K K.2 I.2 - dl I.1 K.2 * A I K K.1 I.2
    - dl I.2 K.1 * A I K K.2 I.1 - dl I.2 K.2 * B I K K.1 I.1) = ∑ m ∈ range 9, ∑ j ∈ range 9, ∑ l ∈ range 9,
    (2 * A (m, j) (m, l) l j - A (m, j) (l, m) l j - A (j, m) (m, l) l j - B (j, m) (l, m) l j) := by
  simp +contextual only [sum_product, sum_sub_distrib, dl, ite_mul, mul_ite, mul_zero, zero_mul, mul_one, one_mul, sum_ite_irrel, sum_const_zero, sum_ite_eq, if_true]
  exact congrArg₂ _ (congrArg _ sum_comm) sum_comm
section
variable (c : ∀ i, CS (u i)) (o : ∀ i < 9, ∀ j < 9, ip (u i) (u j) = dl i j) (x : ℕ × ℕ → C)
include c o
lemma t2b : 0 ≤ QF (FK Ψ u) x x + 2 * QF (NK Ψ) x x := by
  let A (I : ℕ × ℕ) (s r) := db s r • ∑ t, cr t (c I.2) (an t (x I) Ψ)
  let B (I : ℕ × ℕ) (s r) := cr s (c I.1) (an r (x I) Ψ)
  have := ((PK.sum univ fun s => PK.sum univ fun r => PK.sum (range 9) fun m => pkv (sq2 9) fun I => dl m I.1 • A I s r - dl m I.2 • B I s r).c2
    (L := fun I K => FK Ψ u I K (x I) (x K) + 2 * NK Ψ I K (x I) (x K)) fun i a j b k a' l b' => ?_) 1
  --> this : 0 ≤ ∑ i ∈ sq2 9, ∑ j ∈ sq2 9, 1 i * (fun I K => FK Ψ u I K (x I) (x K) + 2 * NK Ψ I K (x I) (x K)) i j * 1 j
  · simpa [QF, sum_add_distrib, mul_sum] using this
  --> i : ℕ;  a : i < 9;  j : ℕ;  b : j < 9;  k : ℕ;  a' : k < 9;  l : ℕ;  b' : l < 9
  --> ⊢ ∑ b, ∑ b_1, ∑ b_2 ∈ range 9, (vp (dl b_2 (i, j).1 • A (i, j) b b_1 - dl b_2 (i, j).2 • B (i, j) b b_1)) (dl b_2 (k, l).1 • A (k, l) b b_1 - dl b_2 (k, l).2 • B (k, l) b b_1) = FK Ψ u (i, j) (k, l) (x (i, j)) (x (k, l)) + 2 * NK Ψ (i, j) (k, l) (x (i, j)) (x (k, l))
  simp only [LinearMap.map_sub₂, LinearMap.map_smul₂, smul_eq_mul, sum_sub_distrib, sdl a, sdl b]
  --> ⊢ ∑ x, ∑ x_1, (vp (A (i, j) x x_1)) (dl i k • A (k, l) x x_1 - dl i l • B (k, l) x x_1) - ∑ x, ∑ x_1, (vp (B (i, j) x x_1)) (dl j k • A (k, l) x x_1 - dl j l • B (k, l) x x_1) = …
  simp only [A, B, FK, NK, map_sub, map_add, map_smul, LinearMap.add_apply, LinearMap.smul_apply, crcr, Fintype.sum_bool, o, a, a', b, b', g1, D, db1, aa _ _ (u _) (x _), map_neg, smul_eq_mul]; ring
lemma t2a (cx : ∀ I, CS (x I)) (w : C) {m : ℝ} : 0 ≤ m * m * g1 Ψ w w + 2 * m * ∑ I ∈ sq2 9, D Ψ w (x I) (u I.1) (u I.2) +
    QF (fun I K a b => ip a b * D Ψ (u I.1) (u I.2) (u K.1) (u K.2)) x x + QF (FK Ψ u) x x + QF (NK Ψ) x x := by
  let A (s) (I : ℕ × ℕ) := ∑ t, cr t (cx I) (an t (u I.2) (an s (u I.1) Ψ))
  let B (s) (I : ℕ × ℕ) := ∑ t, cr s (c I.1) (cr t (c I.2) (an t (x I) Ψ))
  have e : ∑ I ∈ sq2 9, ∑ K ∈ sq2 9, ∑ s, (vp (A s K) (A s I) + vp (B s I) (B s K)) =
      QF (fun I K a b => ip a b * D Ψ (u I.1) (u I.2) (u K.1) (u K.2)) x x + QF (FK Ψ u) x x + QF (NK Ψ) x x := by
    simp only [QF, ← sum_add_distrib]
    --> ⊢ … = ∑ x_1 ∈ sq2 9, ∑ x_2 ∈ sq2 9, ((ip (x x_1)) (x x_2) * D Ψ (u x_1.1) (u x_1.2) (u x_2.1) (u x_2.2) + FK Ψ u x_1 x_2 (x x_1) (x x_2) + NK Ψ x_1 x_2 (x x_1) (x x_2))
    refine sum_congr rfl fun I a => sum_congr rfl fun K b => ?_
    --> I : ℕ × ℕ;  a : I ∈ sq2 9;  K : ℕ × ℕ;  b : K ∈ sq2 9
    --> ⊢ … = (ip (x I)) (x K) * D Ψ (u I.1) (u I.2) (u K.1) (u K.2) + FK Ψ u I K (x I) (x K) + NK Ψ I K (x I) (x K)
    simp at a b
    --> a : I.1 < 9 ∧ I.2 < 9;  b : K.1 < 9 ∧ K.2 < 9
    rw [D_comm, ip_comm]
    --> ⊢ … = (ip (x K)) (x I) * D Ψ (u K.1) (u K.2) (u I.1) (u I.2) + FK Ψ u I K (x I) (x K) + NK Ψ I K (x I) (x K)
    simp only [A, B, Fintype.sum_bool, crcr, ac, map_sub, map_add, map_smul, LinearMap.add_apply, LinearMap.sub_apply, LinearMap.smul_apply]
    simp only [adj, adj', FK, NK, Fintype.sum_bool, o, a, b, g1, D, db1, aa _ _ (u _) (x _), dl_comm K.1 I.2, aa _ _ (u I.2) (u I.1), aa _ _ (u K.2) (u K.1), map_neg, LinearMap.neg_apply, smul_eq_mul]; ring
  have e2 (I) : D Ψ w (x I) (u I.1) (u I.2) = ∑ s, vp (an s w Ψ) (A s I) := by simp only [A, map_sum, adj', D]
  have p (s) := vp_pos (m • an s w Ψ + ∑ I ∈ sq2 9, A s I)
  --> p : ∀ (s : Bool), 0 ≤ (vp (m • ((an s) w) Ψ + ∑ I ∈ sq2 9, A s I)) (m • ((an s) w) Ψ + ∑ I ∈ sq2 9, A s I)
  have q (s) := pkv (sq2 9) (B s) 1
  --> q : ∀ (s : Bool), 0 ≤ ∑ i ∈ sq2 9, ∑ j ∈ sq2 9, 1 i * (fun i j => (vp (B s i)) (B s j)) i j * 1 j
  clear_value A B
  simp only [map_add, map_sum, map_smul, LinearMap.add_apply, LinearMap.sum_apply, LinearMap.smul_apply, vp_comm (A _ _) (an _ w Ψ), Finset.smul_sum, smul_eq_mul, sum_add_distrib, ← mul_sum, Fintype.sum_bool, e2, Pi.one_apply, one_mul, mul_one] at p q e ⊢
  --> p : ∀ (s : Bool), 0 ≤ m * (m * (vp (((an s) w) Ψ)) (((an s) w) Ψ) + ∑ x ∈ sq2 9, (vp (((an s) w) Ψ)) (A s x)) + (m * ∑ i ∈ sq2 9, (vp (((an s) w) Ψ)) (A s i) + ∑ x ∈ sq2 9, ∑ d ∈ sq2 9, (vp (A s d)) (A s x))
  --> q : ∀ (s : Bool), 0 ≤ ∑ x ∈ sq2 9, ∑ x_1 ∈ sq2 9, (vp (B s x)) (B s x_1)
  --> e : ∑ x ∈ sq2 9, ∑ x_1 ∈ sq2 9, (vp (A true x_1)) (A true x) + ∑ x ∈ sq2 9, ∑ x_1 ∈ sq2 9, (vp (A false x_1)) (A false x) + (∑ x ∈ sq2 9, ∑ x_1 ∈ sq2 9, (vp (B true x)) (B true x_1) + ∑ x ∈ sq2 9, ∑ x_1 ∈ sq2 9, (vp (B false x)) (B false x_1)) = …
  --> ⊢ 0 ≤ m * m * g1 Ψ w w + 2 * m * (∑ x ∈ sq2 9, (vp (((an true) w) Ψ)) (A true x) + ∑ x ∈ sq2 9, (vp (((an false) w) Ψ)) (A false x)) + … + QF (FK Ψ u) x x + QF (NK Ψ) x x
  simp only [g1, Fintype.sum_bool]
  --> ⊢ 0 ≤ m * m * ((vp (((an true) w) Ψ)) (((an true) w) Ψ) + (vp (((an false) w) Ψ)) (((an false) w) Ψ)) + … + … + QF (FK Ψ u) x x + QF (NK Ψ) x x
  generalize QF (FK Ψ u) x x = z at *
  --> z : ℝ;  e : … = … + z + QF (NK Ψ) x x  ⊢ 0 ≤ … + z + QF (NK Ψ) x x
  linarith [p true, p false, q true, q false]
omit c o in
lemma t2n : QF (NK Ψ) x x = ∑ i ∈ range 9, ∑ j ∈ range 9, (2 * g1 Ψ (x (i, j)) (x (i, j)) - g1 Ψ (x (i, j)) (x (j, i))) := by
  rw [QF, sum_product]; refine sum_congr rfl fun i a => sum_congr rfl fun j b => ?_
  --> i : ℕ;  a : i ∈ range 9;  j : ℕ;  b : j ∈ range 9
  --> ⊢ ∑ K ∈ sq2 9, NK Ψ (i, j) K (x (i, j)) (x K) = 2 * g1 Ψ (x (i, j)) (x (i, j)) - g1 Ψ (x (i, j)) (x (j, i))
  simp [sum_product, NK, dl, sub_mul, a, b, -mem_range]
omit c o in
lemma t2p : 0 ≤ QF (NK Ψ) x x := by
  have h := t2n Ψ x
  --> h : QF (NK Ψ) x x = ∑ i ∈ range 9, ∑ j ∈ range 9, (2 * g1 Ψ (x (i, j)) (x (i, j)) - g1 Ψ (x (i, j)) (x (j, i)))
  have k := h.trans sum_comm
  --> k : QF (NK Ψ) x x = ∑ y ∈ range 9, ∑ x_1 ∈ range 9, (2 * g1 Ψ (x (x_1, y)) (x (x_1, y)) - g1 Ψ (x (x_1, y)) (x (y, x_1)))
  suffices 0 ≤ QF (NK Ψ) x x + QF (NK Ψ) x x by linarith
  rw [congrArg₂ (· + ·) h k]; simp only [← sum_add_distrib]
  --> ⊢ 0 ≤ ∑ x_1 ∈ range 9, ∑ x_2 ∈ range 9, (2 * g1 Ψ (x (x_1, x_2)) (x (x_1, x_2)) - g1 Ψ (x (x_1, x_2)) (x (x_2, x_1)) + (2 * g1 Ψ (x (x_2, x_1)) (x (x_2, x_1)) - g1 Ψ (x (x_2, x_1)) (x (x_1, x_2))))
  refine sum_nonneg fun i _ => sum_nonneg fun j _ => ?_
  --> i : ℕ;  x✝¹ : i ∈ range 9;  j : ℕ;  x✝ : j ∈ range 9
  --> ⊢ 0 ≤ 2 * g1 Ψ (x (i, j)) (x (i, j)) - g1 Ψ (x (i, j)) (x (j, i)) + (2 * g1 Ψ (x (j, i)) (x (j, i)) - g1 Ψ (x (j, i)) (x (i, j)))
  have (s : Bool) := add_nonneg (add_nonneg (vp_pos (an s (x (i, j) - x (j, i)) Ψ)) (vp_pos (an s (x (i, j)) Ψ))) (vp_pos (an s (x (j, i)) Ψ))
  --> this : ∀ (s : Bool), 0 ≤ (vp (((an s) (x (i, j) - x (j, i))) Ψ)) (((an s) (x (i, j) - x (j, i))) Ψ) + (vp (((an s) (x (i, j))) Ψ)) (((an s) (x (i, j))) Ψ) + (vp (((an s) (x (j, i))) Ψ)) (((an s) (x (j, i))) Ψ)
  simp only [g1, Fintype.sum_bool, map_sub, LinearMap.sub_apply] at this ⊢; /-> this : ∀ (s : Bool), 0 ≤ … - (vp (((an s) (x (j, i))) Ψ)) (((an s) (x (i, j))) Ψ) - ((vp (((an s) (x (i, j))) Ψ)) (((an s) (x (j, i))) Ψ) - …) + (vp (((an s) (x (i, j))) Ψ)) (((an s) (x (i, j))) Ψ) + (vp (((an s) (x (j, i))) Ψ)) (((an s) (x (j, i))) Ψ)  ⊢ (long) -/ linarith [this true, this false]
lemma t2c : QF (FK Ψ u) x x ≤ 36 * QF (NK Ψ) x x := by
  have p (s t : Bool) (i : ℕ) (a : i < 9) (j : ℕ) (b : j < 9) (f g : V 17) : 0 ≤ vp f f + vp g g + 2 * vp (an s (u i) f) (an t (u j) g) := by
    have := add_nonneg (add_nonneg (vp_pos (cr s (c i) f)) (vp_pos (cr t (c j) g))) (vp_pos (an s (u i) f + an t (u j) g))
    --> this : 0 ≤ (vp (cr s ⋯ f)) (cr s ⋯ f) + (vp (cr t ⋯ g)) (cr t ⋯ g) + (vp (((an s) (u i)) f + ((an t) (u j)) g)) (((an s) (u i)) f + ((an t) (u j)) g)
    simp only [crcr, o, a, b, dl, db1, if_true, map_add, LinearMap.add_apply, vp_comm (an t (u j) g) (an s (u i) f)] at this; /-> this : 0 ≤ 1 * 1 * (vp f) f - (vp (((an s) (u i)) f)) (((an s) (u i)) f) + (1 * 1 * (vp g) g - (vp (((an t) (u j)) g)) (((an t) (u j)) g)) + ((vp (((an s) (u i)) f)) (((an s) (u i)) f) + (vp (((an s) (u i)) f)) (((an t) (u j)) g) + ((vp (((an s) (u i)) f)) (((an t) (u j)) g) + (vp (((an t) (u j)) g)) (((an t) (u j)) g))) -/ linarith
  let w (m l : ℕ) (s r t : Bool) := db r s • an t (x (m, l)) Ψ - db t s • an r (x (l, m)) Ψ
  let N (i j) := 2 * g1 Ψ (x (i, j)) (x (i, j)) - g1 Ψ (x (i, j)) (x (j, i))
  let F (m j l) := 2 * D Ψ (x (m, j)) (u l) (u j) (x (m, l)) - D Ψ (x (m, j)) (u l) (u j) (x (l, m)) - D Ψ (x (j, m)) (u l) (u j) (x (m, l)) - D Ψ (x (j, m)) (u l) (x (l, m)) (u j)
  have : ∑ m ∈ range 9, ∑ j ∈ range 9, ∑ l ∈ range 9, F m j l ≤ ∑ m ∈ range 9, ∑ j ∈ range 9, ∑ l ∈ range 9, (N m j + N j m + N m l + N l m) := by
    gcongr with m _ j a l b
    --> m : ℕ;  a✝ : m ∈ range 9;  j : ℕ;  a : j ∈ range 9;  l : ℕ;  b : l ∈ range 9
    --> ⊢ F m j l ≤ N m j + N j m + N m l + N l m
    have sn {f : Bool → ℝ} (h : ∀ b, 0 ≤ f b) : 0 ≤ ∑ b, f b := sum_nonneg fun b _ => h b
    have := sn fun s => sn fun r => sn fun t => sn fun t' =>
      p t' t l (mem_range.1 b) j (mem_range.1 a) (w m j s r t) (w m l s r t')
    --> this : 0 ≤ ∑ b, ∑ b_1, ∑ b_2, ∑ b_3, ((vp (w m j b b_1 b_2)) (w m j b b_1 b_2) + (vp (w m l b b_1 b_3)) (w m l b b_1 b_3) + 2 * (vp (((an b_3) (u l)) (w m j b b_1 b_2))) (((an b_2) (u j)) (w m l b b_1 b_3)))
    simp only [w, map_sub, map_smul, LinearMap.sub_apply, LinearMap.smul_apply] at this
    simp only [N, F, Fintype.sum_bool, g1, D, db1, aa _ _ (u _) (x _), map_neg, smul_eq_mul] at this ⊢; linarith
  have e : QF (NK Ψ) x x = ∑ i ∈ range 9, ∑ j ∈ range 9, N i j := t2n Ψ x
  refine ((fsum (fun I K a b => D Ψ (x I) (u a) (u b) (x K)) fun I K a b => D Ψ (x I) (u a) (x K) (u b)).trans_le this).trans_eq ?_
  --> ⊢ ∑ m ∈ range 9, ∑ j ∈ range 9, ∑ l ∈ range 9, (N m j + N j m + N m l + N l m) = 36 * QF (NK Ψ) x x
  clear_value N
  simp only [sum_add_distrib, sum_const, card_range, nsmul_eq_mul, ← mul_sum, ← e, ← e.trans sum_comm]; push_cast; /-> ⊢ 9 * QF (NK Ψ) x x + 9 * QF (NK Ψ) x x + 9 * QF (NK Ψ) x x + 9 * QF (NK Ψ) x x = 36 * QF (NK Ψ) x x -/ ring
end
lemma young {F} (h : ∀ I K, Bil (F I K)) (p q) {e : ℝ} (he : 0 < e) : QF F (e • p + (-1 : ℝ) • q) (e • p + (-1 : ℝ) • q) / e =
    (1 + e) * QF F p p + (1 + 1 / e) * QF F q q - QF F (p + q) (p + q) := by
  simp only [QF, mul_sum, sum_div, ← sum_add_distrib, ← sum_sub_distrib]; congr! 2 with I _ K _
  --> I : ℕ × ℕ;  a✝¹ : I ∈ sq2 9;  K : ℕ × ℕ;  a✝ : K ∈ sq2 9
  --> ⊢ F I K ((e • p + -1 • q) I) ((e • p + -1 • q) K) / e = (1 + e) * F I K (p I) (p K) + (1 + 1 / e) * F I K (q I) (q K) - F I K ((p + q) I) ((p + q) K)
  simp only [Pi.add_apply, Pi.smul_apply, ((h I K).1 _).1, ((h I K).1 _).2, ((h I K).2 _).1, ((h I K).2 _).2, smul_eq_mul]; field_simp; /-> ⊢ e * (e * F I K (p I) (p K) + -F I K (p I) (q K)) + -(e * F I K (q I) (p K) + -F I K (q I) (q K)) = e * F I K (p I) (p K) * (1 + e) + F I K (q I) (q K) * (e + 1) - e * (F I K (p I) (p K) + F I K (p I) (q K) + (F I K (q I) (p K) + F I K (q I) (q K))) -/ ring
lemma young' {F} (h : ∀ I K, Bil (F I K)) (p q) {e : ℝ} (he : 0 < e) : QF F (e • p + q) (e • p + q) / e =
    QF F (p + q) (p + q) - (1 - e) * QF F p p - (1 - 1 / e) * QF F q q := by
  simp only [QF, mul_sum, sum_div, ← sum_add_distrib, ← sum_sub_distrib]; congr! 2 with I _ K _
  --> I : ℕ × ℕ;  a✝¹ : I ∈ sq2 9;  K : ℕ × ℕ;  a✝ : K ∈ sq2 9
  --> ⊢ F I K ((e • p + q) I) ((e • p + q) K) / e = F I K ((p + q) I) ((p + q) K) - (1 - e) * F I K (p I) (p K) - (1 - 1 / e) * F I K (q I) (q K)
  simp only [Pi.add_apply, Pi.smul_apply, ((h I K).1 _).1, ((h I K).1 _).2, ((h I K).2 _).1, ((h I K).2 _).2, smul_eq_mul]; field_simp; /-> ⊢ e * (e * F I K (p I) (p K) + F I K (p I) (q K)) + (e * F I K (q I) (p K) + F I K (q I) (q K)) = e * (F I K (p I) (p K) + F I K (p I) (q K) + (F I K (q I) (p K) + F I K (q I) (q K)) - F I K (p I) (p K) * (1 - e)) - F I K (q I) (q K) * (e - 1) -/ ring
def GK (u : ℕ → C) (I K : ℕ × ℕ) (a b : C) : ℝ := ip a b * D Ψ (u I.1) (u I.2) (u K.1) (u K.2)
lemma t2 (h : Sub1 M u) (hM : 9 ≤ M) (w) (p q : ℕ × ℕ → C) (m : ℝ) {e f : ℝ} (he : 0 < e) (hf : 0 < f) :
    0 ≤ m * m * g1 Ψ w w + 2 * m * ∑ I ∈ sq2 9, D Ψ w ((p + q) I) (u I.1) (u I.2) + QF (GK Ψ u) (p + q) (p + q)
    + (1 + e) * QF (FK Ψ u) p p + (1 + 2 * e + f) * QF (NK Ψ) p p + (37 + 38 / e + 1 / f) * QF (NK Ψ) q q := by
  obtain ⟨v, c, ⟨e1, e2⟩, o⟩ := dil Ψ M u dl dl_comm h
  --> v : ℕ → C;  c : ∀ (i : ℕ), CS (v i);  o : ∀ i < M, ∀ j < M, (ip (v i)) (v j) = dl i j
  --> e1 : ∀ (i : ℕ) (s : Bool), ((an s) (u i)) Ψ = ((an s) (v i)) Ψ
  --> e2 : ∀ (i : ℕ) (s t : Bool) (f : C), ((an s) (u i)) (((an t) f) Ψ) = ((an s) (v i)) (((an t) f) Ψ)
  have o (i) (a : i < 9) (j) (b : j < 9) := o i (by omega) j (by omega)
  --> o : ∀ i < 9, ∀ j < 9, (ip (v i)) (v j) = dl i j
  obtain ⟨x, cx, ⟨x1, x2⟩, ox⟩ := dil Ψ 81 (fun i => (p + q) (i / 9, i % 9)) (fun i j => ip ((p + q) (i / 9, i % 9)) ((p + q) (j / 9, j % 9)))
    (fun _ _ => ip_comm _ _) (by simp only [sub_self]; /-> ⊢ PK (range 81) fun i j => 0 -/ simp [PK])
  --> x : ℕ → C;  cx : ∀ (i : ℕ), CS (x i)
  --> ox : ∀ i < 81, ∀ j < 81, (ip (x i)) (x j) = (ip ((p + q) (i / 9, i % 9))) ((p + q) (j / 9, j % 9))
  --> x1 : ∀ (i : ℕ) (s : Bool), ((an s) ((fun i => (p + q) (i / 9, i % 9)) i)) Ψ = ((an s) (x i)) Ψ
  --> x2 : ∀ (i : ℕ) (s t : Bool) (f : C), ((an s) ((fun i => (p + q) (i / 9, i % 9)) i)) (((an t) f) Ψ) = ((an s) (x i)) (((an t) f) Ψ)
  have k (I) (a : I ∈ sq2 9) : 9 * I.1 + I.2 < 81 ∧ (9 * I.1 + I.2) / 9 = I.1 ∧ (9 * I.1 + I.2) % 9 = I.2 := by simp at a; /-> a : I.1 < 9 ∧ I.2 < 9 -/ omega
  have A : 0 ≤ m * m * g1 Ψ w w + 2 * m * ∑ I ∈ sq2 9, D Ψ w ((p + q) I) (u I.1) (u I.2) + QF (GK Ψ u) (p + q) (p + q)
      + QF (FK Ψ v) (p + q) (p + q) + QF (NK Ψ) (p + q) (p + q) := by
    simpa +contextual only [QF, GK, FK, NK, D, g1, e1, e2, ← x1, ← x2, ox, k] using t2a Ψ c o (fun I => x (9 * I.1 + I.2)) (fun _ => cx _) w (m := m)
  have E : FK Ψ u = FK Ψ v := by unfold FK; /-> ⊢ (fun I K x y => 2 * dl I.1 K.1 * D Ψ x (u K.2) (u I.2) y - dl I.1 K.2 * D Ψ x (u K.1) (u I.2) y - dl I.2 K.1 * D Ψ x (u K.2) (u I.1) y - dl I.2 K.2 * D Ψ x (u K.1) y (u I.1)) = fun I K x y => 2 * dl I.1 K.1 * D Ψ x (v K.2) (v I.2) y - dl I.1 K.2 * D Ψ x (v K.1) (v I.2) y - dl I.2 K.1 * D Ψ x (v K.2) (v I.1) y - dl I.2 K.2 * D Ψ x (v K.1) y (v I.1) -/ simp only [D, e1, e2]
  have B := div_nonneg (t2b Ψ c o (e • p + (-1 : ℝ) • q)) he.le
  --> B : 0 ≤ (QF (FK Ψ v) (e • p + -1 • q) (e • p + -1 • q) + 2 * QF (NK Ψ) (e • p + -1 • q) (e • p + -1 • q)) / e
  have B' := div_nonneg (t2p Ψ (f • p + q)) hf.le
  --> B' : 0 ≤ QF (NK Ψ) (f • p + q) (f • p + q) / f
  rw [add_div, mul_div_assoc, young (bil_F Ψ v) p q he, young (bil_N Ψ) p q he] at B
  --> B : 0 ≤ (1 + e) * QF (FK Ψ v) p p + (1 + 1 / e) * QF (FK Ψ v) q q - QF (FK Ψ v) (p + q) (p + q) + 2 * ((1 + e) * QF (NK Ψ) p p + (1 + 1 / e) * QF (NK Ψ) q q - QF (NK Ψ) (p + q) (p + q))
  rw [young' (bil_N Ψ) p q hf] at B'
  --> B' : 0 ≤ QF (NK Ψ) (p + q) (p + q) - (1 - f) * QF (NK Ψ) p p - (1 - 1 / f) * QF (NK Ψ) q q
  have := mul_le_mul_of_nonneg_left (t2c Ψ c o q) (show 0 ≤ 1 + 1 / e by positivity)
  --> this : (1 + 1 / e) * QF (FK Ψ v) q q ≤ (1 + 1 / e) * (36 * QF (NK Ψ) q q)
  rw [E]; /-> ⊢ 0 ≤ … + (1 + e) * QF (FK Ψ v) p p + (1 + 2 * e + f) * QF (NK Ψ) p p + … -/ linear_combination A + B + B' + this
def RF (n : ℕ) (R : ℕ → ℕ → ℝ) (F : ℕ × ℕ → ℕ × ℕ → C → C → ℝ) (x : ℕ × ℕ → ℕ → C) : ℝ :=
  ∑ I ∈ sq2 9, ∑ K ∈ sq2 9, ∑ a ∈ range n, F I K (x I a) (∑ b ∈ range n, R a b • x K b)
lemma t2R (h : Sub1 M u) (hM : 9 ≤ M) {n R} (hR : PK (range n) R) (hs : ∀ a b, R a b = R b a) (w : ℕ → C) (p q : ℕ × ℕ → ℕ → C) (m : ℝ) {e f : ℝ} (he : 0 < e) (hf : 0 < f) :
    0 ≤ m * m * ∑ a ∈ range n, g1 Ψ (w a) (∑ b ∈ range n, R a b • w b) +
    2 * m * ∑ I ∈ sq2 9, ∑ a ∈ range n, D Ψ (∑ b ∈ range n, R a b • w b) (p I a + q I a) (u I.1) (u I.2) + RF n R (GK Ψ u) (fun I a => p I a + q I a)
    + (1 + e) * RF n R (FK Ψ u) p + (1 + 2 * e + f) * RF n R (NK Ψ) p + (37 + 38 / e + 1 / f) * RF n R (NK Ψ) q := by
  obtain ⟨r, hr⟩ := hR.fac hs
  --> r : Fin n → ℕ → ℝ;  hr : ∀ i < n, ∀ j < n, R i j = ∑ k, r k i * r k j
  have L {F} (b : Bil F) (x y : ℕ → C) : ∑ a ∈ range n, F (x a) (∑ b ∈ range n, R a b • y b) = ∑ k, F (∑ a ∈ range n, r k a • x a) (∑ a ∈ range n, r k a • y a) := by
    simp only [b.sum]; rw [sum_rot]; simp only [(b.2 _).sum, ← sum_mul]; congr! 3 with a ha b hb
    --> a : ℕ;  ha : a ∈ range n;  b : ℕ;  hb : b ∈ range n  ⊢ R a b = ∑ i, r i a * r i b
    exact hr a (mem_range.1 ha) b (mem_range.1 hb)
  have L2 {F} (b : ∀ I K, Bil (F I K)) (x) : RF n R F x = ∑ k, QF F (fun I => ∑ a ∈ range n, r k a • x I a) (fun I => ∑ a ∈ range n, r k a • x I a) := by
    simp only [RF, QF, L (b _ _)]; /-> ⊢ ∑ x_1 ∈ sq2 9, ∑ x_2 ∈ sq2 9, ∑ k, F x_1 x_2 (∑ a ∈ range n, r k a • x x_1 a) (∑ a ∈ range n, r k a • x x_2 a) = ∑ k, ∑ x_1 ∈ sq2 9, ∑ x_2 ∈ sq2 9, F x_1 x_2 (∑ a ∈ range n, r k a • x x_1 a) (∑ a ∈ range n, r k a • x x_2 a) -/ exact (sum_rot _ _ _ _).symm
  have b1 (c d) : Bil fun a b => D Ψ b a c d := by constructor <;> lin
  have b2 (I K) : Bil (GK Ψ u I K) := by unfold GK; /-> ⊢ Bil fun a b => (ip a) b * D Ψ (u I.1) (u I.2) (u K.1) (u K.2) -/ constructor <;> lin
  simp only [L2 b2, L2 (bil_F Ψ u), L2 (bil_N Ψ), L (bil_g Ψ), L (b1 _ _)]
  rw [sum_comm]
  simpa only [sum_add_distrib, ← mul_sum, smul_add, Pi.add_def] using sum_nonneg (s := univ) fun k _ =>
    t2 Ψ h hM (∑ a ∈ range n, r k a • w a) (fun I => ∑ a ∈ range n, r k a • p I a) (fun I => ∑ a ∈ range n, r k a • q I a) m he hf
end P
end

noncomputable section
open MeasureTheory Finset
namespace P
set_option maxHeartbeats 400000
variable {n : ℕ}
def ek (k : Fin 3) : Space := EuclideanSpace.single k 1
def HasD (k : Fin 3) (f d : C) : Prop := ∀ x, HasDerivAt (fun t : ℝ => f (x + t • ek k)) (d x) 0
def shf (i : Fin n) (k : Fin 3) (t : ℝ) (x : Fin n → Om) : Fin n → Om := fun j => ((x j).1 + t • (if j = i then ek k else 0), (x j).2)
def dv (i : Fin n) (k : Fin 3) (f : Fn n) : Fn n := fun x => deriv (fun t => f (shf i k t x)) 0
lemma shf_perm (i k t) (x : Fin n → Om) (p : Equiv.Perm (Fin n)) : shf i k t (x ∘ p) = shf (p i) k t x ∘ p := by
  funext j; /-> j : Fin n  ⊢ shf i k t (x ∘ ⇑p) j = (shf (p i) k t x ∘ ⇑p) j -/ simp [shf]
def Sm (f : Fn n) : Prop := ∀ i k, ∃ d : Fn n, Good d ∧ ∀ x, HasDerivAt (fun t => f (shf i k t x)) (d x) 0
lemma Sm.dv {f : Fn n} (h : Sm f) (i k) : Good (dv i k f) ∧ ∀ x, HasDerivAt (fun t => f (shf i k t x)) (dv i k f x) 0 := by
  obtain ⟨d, h⟩ := h i k
  --> d : Fn n;  h : Good d ∧ ∀ (x : Fin n → Om), HasDerivAt (fun t => f (shf i k t x)) (d x) 0
  rwa [show P.dv i k f = d from funext fun x => (h.2 x).deriv]
lemma Sm.asym {f : Fn n} (h : Sm f) : Sm (asym f) := fun i k =>
  ⟨fun x => ∑ p : Equiv.Perm _, sg p * P.dv (p.symm i) k f (x ∘ p), .sum _ fun p => ((h.dv _ k).1.perm p).mul continuous_const,
    fun x => .fun_sum fun p _ => by simpa [shf_perm] using ((h.dv (p.symm i) k).2 (x ∘ p)).const_mul (sg p)⟩
def e1 (τ : ℝ) (W : Space → ℝ) (f : Fn n) (i : Fin n) : Fn n := fun x => τ / 2 * ∑ k, dv i k f x * dv i k f x + W (x i).1 * (f x * f x)
def e2 (U : Space × Space → ℝ) (f : Fn n) (i j : Fin n) : Fn n := fun x => U ((x i).1, (x j).1) * (f x * f x)
def ed (τ : ℝ) (W : Space → ℝ) (U : Space × Space → ℝ) (f : Fn n) : Fn n := fun x => ∑ i, (e1 τ W f i x + ∑ j, (if i = j then 0 else 1 / 2) * e2 U f i j x)
lemma sg_mm (p : Equiv.Perm (Fin n)) (a : ℝ) : sg p * a * (sg p * a) = a * a := by rw [mul_mul_mul_comm, sg_sq, one_mul]
section
variable (τ : ℝ) {W : Space → ℝ} {U : Space × Space → ℝ} {f : Fn n}
lemma e1_perm (h : Anti f) (p : Equiv.Perm _) (i x) : e1 τ W f i (x ∘ p) = e1 τ W f (p i) x := by
  simp only [e1, dv, shf_perm, h p, deriv_const_mul_field, sg_mm, Function.comp_apply]
lemma e2_perm (h : Anti f) (p : Equiv.Perm _) (i j x) : e2 U f i j (x ∘ p) = e2 U f (p i) (p j) x := by
  simp only [e2, h p, sg_mm, Function.comp_apply]
lemma ed_perm (h : Anti f) (p : Equiv.Perm _) (x) : ed τ W U f (x ∘ p) = ed τ W U f x := by
  refine Fintype.sum_equiv p _ _ fun i => congrArg₂ _ (e1_perm τ h p i x) (Fintype.sum_equiv p _ _ fun j => ?_)
  --> i j : Fin n
  --> ⊢ (if i = j then 0 else 1 / 2) * e2 U f i j (x ∘ ⇑p) = (if p i = p j then 0 else 1 / 2) * e2 U f (p i) (p j) x
  simp [e2_perm h]
lemma Good.sq (g : Good f) : Good fun x => f x * f x := g.mul g.1
lemma e1_good (g : Good f) (s : Sm f) (w : Continuous W) (i) : Good (e1 τ W f i) :=
  ((Good.sum _ fun k => (s.dv i k).1.sq).mul continuous_const).add (g.sq.mul (by fun_prop))
lemma e2_good (g : Good f) (w : Continuous U) (i j) : Good (e2 U f i j) := g.sq.mul (by fun_prop)
lemma ed_good (g : Good f) (s : Sm f) (w : Continuous W) (u : Continuous U) : Good (ed τ W U f) :=
  .sum _ fun i => (e1_good τ g s w i).add (.sum _ fun j => (e2_good g u i j).mul continuous_const)
lemma ed_mul (c : (Fin n → Bool) → ℝ) (x) : ed τ W U (fun x => c (fun i => (x i).2) * f x) x = c (fun i => (x i).2) ^ 2 * ed τ W U f x := by
  have (i : Fin n) (k) : dv i k (fun x => c (fun i => (x i).2) * f x) x = c (fun i => (x i).2) * dv i k f x := deriv_const_mul_field (c fun i => (x i).2)
  simp only [ed, mul_sum, mul_add]; congr! 2 with i
  --> i : Fin n;  a✝ : i ∈ univ
  --> ⊢ e1 τ W (fun x => (c fun i => (x i).2) * f x) i x = (c fun i => (x i).2) ^ 2 * e1 τ W f i x
  · simp only [e1, this, Fin.sum_univ_three]; ring
  --> i : Fin n;  a✝ : i ∈ univ
  --> ⊢ ∑ j, (if i = j then 0 else 1 / 2) * e2 U … i j x = ∑ i_1, (c fun i => (x i).2) ^ 2 * ((if i = i_1 then 0 else 1 / 2) * e2 U f i i_1 x)
  · congr! 1; simp only [e2]; /-> a✝ : x✝ ∈ univ  ⊢ (if i = x✝ then 0 else 1 / 2) * (U ((x i).1, (x x✝).1) * ((c fun i => (x i).2) * f x * ((c fun i => (x i).2) * f x))) = (c fun i => (x i).2) ^ 2 * ((if i = x✝ then 0 else 1 / 2) * (U ((x i).1, (x x✝).1) * (f x * f x))) -/ ring
lemma J_ed (f : V 18) (s : Sm f) (w : Continuous W) (u : Continuous U) : J (ed τ W U f) = 18 * J (e1 τ W f 0) + 153 * J (e2 U f 0 1) := by
  have a (i) : J (e1 τ W f i) = J (e1 τ W f 0) := by
    rw [← J_perm _ (Equiv.swap 0 i)]; /-> ⊢ (J fun x => e1 τ W (⇑f) i (x ∘ ⇑(Equiv.swap 0 i))) = J (e1 τ W (⇑f) 0) -/ simp [e1_perm τ f.anti]
  have b (i j) : (if i = j then 0 else 1 / 2) * J (e2 U f i j) = J (e2 U f 0 1) / 2 - if i = j then J (e2 U f 0 1) / 2 else 0 := by
    split_ifs with h
    --> h : i = j  ⊢ 0 * J (e2 U (⇑f) i j) = J (e2 U (⇑f) 0 1) / 2 - J (e2 U (⇑f) 0 1) / 2
    · simp
    --> h : ¬i = j  ⊢ 1 / 2 * J (e2 U (⇑f) i j) = J (e2 U (⇑f) 0 1) / 2 - 0
    rw [← J_perm _ (Equiv.swap (Equiv.swap 0 i j) 1 * Equiv.swap 0 i)]; simp only [e2_perm f.anti]
    --> ⊢ (1 / 2 * J fun x => e2 U (⇑f) ((Equiv.swap ((Equiv.swap 0 i) j) 1 * Equiv.swap 0 i) i) ((Equiv.swap ((Equiv.swap 0 i) j) 1 * Equiv.swap 0 i) j) x) = J (e2 U (⇑f) 0 1) / 2 - 0
    simp only [Equiv.Perm.mul_apply, Equiv.swap_apply_left, Equiv.swap_apply_right]
    --> ⊢ (1 / 2 * J fun x => e2 U (⇑f) ((Equiv.swap ((Equiv.swap 0 i) j) 1) 0) 1 x) = J (e2 U (⇑f) 0 1) / 2 - 0
    rw [Equiv.swap_apply_of_ne_of_ne (x := 0) (Ne.symm (by simp [Equiv.swap_apply_eq_iff, Ne.symm h])) (by decide)]; /-> ⊢ (1 / 2 * J fun x => e2 U (⇑f) 0 1 x) = J (e2 U (⇑f) 0 1) / 2 - 0 -/ ring
  have G (i j) := (e2_good f.good u i j).mul (continuous_const (y := if i = j then 0 else 1 / 2))
  --> G : ∀ (i j : Fin 18), Good fun x => (if i = j then 0 else 1 / 2) * e2 U (⇑f) i j x
  unfold ed
  --> ⊢ (J fun x => ∑ i, (e1 τ W (⇑f) i x + ∑ j, (if i = j then 0 else 1 / 2) * e2 U (⇑f) i j x)) = …
  rw [J_sum _ fun i => (e1_good τ f.good s w i).add (.sum _ (G i)), sum_eq_card_nsmul (b := J (e1 τ W f 0) + 17 / 2 * J (e2 U f 0 1))]
  --> ⊢ #univ • (J (e1 τ W (⇑f) 0) + 17 / 2 * J (e2 U (⇑f) 0 1)) = 18 * J (e1 τ W (⇑f) 0) + 153 * J (e2 U (⇑f) 0 1)
  · simp; /-> ⊢ 18 * (17 / 2 * J (e2 U (⇑f) 0 1)) = 153 * J (e2 U (⇑f) 0 1) -/ ring
  --> ⊢ ∀ a ∈ univ, (J fun x => e1 τ W (⇑f) a x + ∑ i, (if a = i then 0 else 1 / 2) * e2 U (⇑f) a i x) = J (e1 τ W (⇑f) 0) + 17 / 2 * J (e2 U (⇑f) 0 1)
  intro i _
  --> i : Fin 18;  a✝ : i ∈ univ
  --> ⊢ (J fun x => e1 τ W (⇑f) i x + ∑ i_1, (if i = i_1 then 0 else 1 / 2) * e2 U (⇑f) i i_1 x) = …
  rw [J_add (e1_good τ f.good s w i) (.sum _ (G i)), J_sum _ (G i), a]; simp only [J_mul]
  --> ⊢ J (e1 τ W (⇑f) 0) + ∑ x, (if i = x then 0 else 1 / 2) * J (e2 U (⇑f) i x) = …
  rw [sum_congr rfl fun j _ => b i j]; simp; /-> ⊢ 18 * (J (e2 U (⇑f) 0 1) / 2) - J (e2 U (⇑f) 0 1) / 2 = 17 / 2 * J (e2 U (⇑f) 0 1) -/ ring
end
section
variable (l : Fin n → Bool) (ψ : (Fin n → Space) → ℝ)
def ind (m : Fin n → Bool) : ℝ := if m = l then 1 else 0
def lift : Fn n := fun x => ind l (fun i => (x i).2) * ψ fun i => (x i).1
lemma J_lift : J (lift l ψ) = ∫ x, ψ x := by
  simp only [J, lift, zp, integral_const_mul]; /-> ⊢ (∑ l_1, (ind l fun i => l_1 i) * ∫ (a : Fin n → Space), ψ fun i => a i) = ∫ (x : Fin n → Space), ψ x -/ simp [ind]
variable {ψ}
lemma lift_good (c : Continuous ψ) (h : HasCompactSupport ψ) : Good (lift l ψ) := by
  obtain ⟨R, _, k⟩ := h.exists_pos_le_norm
  --> R : ℝ;  left✝ : 0 < R;  k : ∀ (x : Fin n → Space), R ≤ ‖x‖ → ψ x = 0
  exact Good.mul ⟨by fun_prop, R, fun x i a => k _ (a.le.trans (norm_le_pi_norm (fun i => (x i).1) i))⟩
    ((continuous_of_discreteTopology (f := ind l)).comp' (by fun_prop))
lemma lift_d (c : ContDiff ℝ 1 ψ) (i k x) : HasDerivAt (fun t => lift l ψ (shf i k t x)) (lift l (fun y => fderiv ℝ ψ y (Pi.single i (ek k))) x) 0 := by
  have := HasDerivAt.const_mul (ind l fun i => (x i).2) ((c.differentiable one_ne_zero fun i => (x i).1).hasFDerivAt.hasLineDerivAt (Pi.single i (ek k)))
  --> this : HasDerivAt (fun y => (ind l fun i => (x i).2) * ψ ((fun i => (x i).1) + y • Pi.single i (ek k))) ((ind l fun i => (x i).2) * (fderiv ℝ ψ fun i => (x i).1) (Pi.single i (ek k))) 0
  simpa only [lift, shf, Pi.add_def, Pi.smul_apply, Pi.single_apply] using this
lemma lift_sm (c : ContDiff ℝ 1 ψ) (h : HasCompactSupport ψ) : Sm (lift l ψ) := fun i k =>
  ⟨_, lift_good l ((c.continuous_fderiv one_ne_zero).clm_apply continuous_const) (h.fderiv_apply ℝ _), lift_d l c i k⟩
variable (A : ∀ i j, i ≠ j → l i = l j → ∀ x, ψ (x ∘ Equiv.swap i j) = -ψ x)
include A
lemma stab (p : Equiv.Perm (Fin n)) (h : ∀ i, l (p i) = l i) (x) : ψ (x ∘ p) = sg p * ψ x := …  -- left out, as it's proved elsewhere
lemma spin (c : ContDiff ℝ 1 ψ) (h : HasCompactSupport ψ) : ∃ (f : V n) (m : ℝ), 0 < m ∧ Sm f ∧ ∀ τ W U, Continuous W → Continuous U →
    J (ed τ W U f) = m * ∫ x, τ * kinetic ψ x + (∑ i, (W (x i) + ∑ j, (if i = j then 0 else 1 / 2) * U (x i, x j))) * ψ x ^ 2 := by
  let f := asym (lift l ψ)
  have G : Good f := (lift_good l c.continuous h).asym
  have S : Sm f := (lift_sm l c h).asym
  let N (m : Fin n → Bool) := ∑ p : Equiv.Perm (Fin n), ind l (m ∘ p)
  have N0 : 0 < N l := sum_pos' (fun _ _ => by unfold ind; positivity) ⟨1, by simp [ind]⟩
  refine ⟨mkV f G (asym_anti _), n.factorial * N l, by positivity, S, fun τ W U w u => ?_⟩
  --> τ : ℝ;  W : Space → ℝ;  U : Space × Space → ℝ;  w : Continuous W;  u : Continuous U
  --> ⊢ J (ed τ W U ⇑(mkV f G ⋯)) = ↑n.factorial * N l * …
  have a : (fun x => ind l (fun i => (x i).2) * f x) = fun x => N l * lift l ψ x := by
    funext x
    --> x : Fin n → Om  ⊢ (ind l fun i => (x i).2) * f x = N l * lift l ψ x
    by_cases e : (fun i => (x i).2) = l
    swap; /-> e : ¬(fun i => (x i).2) = l -/ simp [lift, ind, e]
    --> e : (fun i => (x i).2) = l
    simp only [f, asym, N, mul_sum, sum_mul]; refine sum_congr rfl fun p _ => ?_
    --> p : Equiv.Perm (Fin n);  x✝ : p ∈ univ
    --> ⊢ (ind l fun i => (x i).2) * (sg p * lift l ψ (x ∘ ⇑p)) = ind l (l ∘ ⇑p) * lift l ψ x
    have e' (i) : (x i).2 = l i := congrFun e i
    simp only [lift, ind, Function.comp_def, e', if_true]; split_ifs with k
    --> k : (fun i => l (p i)) = l
    --> ⊢ 1 * (sg p * (1 * ψ fun i => (x (p i)).1)) = 1 * (1 * ψ fun i => (x i).1)
    · have := stab l A p (congrFun k) fun i => (x i).1
      --> this : ψ ((fun i => (x i).1) ∘ ⇑p) = sg p * ψ fun i => (x i).1
      simp only [Function.comp_def] at this; /-> this : (ψ fun x_1 => (x (p x_1)).1) = sg p * ψ fun i => (x i).1 -/ simp [this, ← mul_assoc, sg_sq]
    --> k : ¬(fun i => l (p i)) = l
    --> ⊢ 1 * (sg p * (0 * ψ fun i => (x (p i)).1)) = 0 * (1 * ψ fun i => (x i).1)
    · simp
  have a' (x) : ind l (fun i => (x i).2) * ed τ W U f x = N l ^ 2 * ed τ W U (lift l ψ) x := by
    rw [← ed_mul τ (fun _ => N l), ← a, ed_mul]; /-> ⊢ (ind l fun i => (x i).2) * ed τ W U f x = (ind l fun i => (x i).2) ^ 2 * ed τ W U f x -/ simp [ind]
  have b : (fun x => (N (fun i => (x i).2) - N l) * f x) = fun x => 0 * f x := by
    funext x; rw [zero_mul]; simp only [f, asym, mul_sum]; refine sum_eq_zero fun p _ => ?_
    --> x : Fin n → Om;  p : Equiv.Perm (Fin n);  x✝ : p ∈ univ
    --> ⊢ ((N fun i => (x i).2) - N l) * (sg p * lift l ψ (x ∘ ⇑p)) = 0
    by_cases e : (fun i => (x (p i)).2) = l
    swap; /-> e : ¬(fun i => (x (p i)).2) = l -/ simp [lift, ind, e]
    --> e : (fun i => (x (p i)).2) = l
    have : N l = N fun i => (x i).2 := Fintype.sum_equiv (Equiv.mulLeft p) _ _ fun q => congrArg (ind l) (by rw [← e]; /-> q : Equiv.Perm (Fin n)  ⊢ (fun i => (x (p i)).2) ∘ ⇑q = (fun i => (x i).2) ∘ ⇑((Equiv.mulLeft p) q) -/ rfl)
    simp [this]
  have b' (x) : N l * ed τ W U f x = ∑ p : Equiv.Perm _, N l ^ 2 * ed τ W U (lift l ψ) (x ∘ p) := by
    have := ed_mul τ (W := W) (U := U) (f := f) (N · - N l) x
    --> this : ed τ W U (fun x => ((N fun i => (x i).2) - N l) * f x) x = ((N fun i => (x i).2) - N l) ^ 2 * ed τ W U f x
    rw [b, ed_mul τ fun _ => 0] at this
    --> this : 0 ^ 2 * ed τ W U f x = ((N fun i => (x i).2) - N l) ^ 2 * ed τ W U f x
    simp only [← a', ed_perm τ (f := f) (asym_anti _), ← sum_mul]
    --> ⊢ N l * ed τ W U f x = (∑ i, ind l fun i_1 => ((x ∘ ⇑i) i_1).2) * ed τ W U f x
    simp [sub_eq_zero] at this
    --> this : (N fun i => (x i).2) = N l ∨ ed τ W U f x = 0
    rcases this with h | h
    --> h : (N fun i => (x i).2) = N l
    · rw [← h]; /-> ⊢ (N fun i => (x i).2) * ed τ W U f x = (∑ i, ind l fun i_1 => ((x ∘ ⇑i) i_1).2) * ed τ W U f x -/ rfl
    --> h : ed τ W U f x = 0
    · simp [h]
  --> b' : ∀ (x : Fin n → Om), N l * ed τ W U f x = ∑ p, N l ^ 2 * ed τ W U (lift l ψ) (x ∘ ⇑p)
  have e : ed τ W U (lift l ψ) = lift l fun x => τ * kinetic ψ x + (∑ i, (W (x i) + ∑ j, (if i = j then 0 else 1 / 2) * U (x i, x j))) * ψ x ^ 2 := by
    funext x; simp only [ed, e1, e2, dv, (lift_d l c _ _ _).deriv, ← mul_assoc _ (U _), ← sum_mul]
    --> x : Fin n → Om
    --> ⊢ ∑ x_1, (τ / 2 * ∑ x_2, lift l (fun y => (fderiv ℝ ψ y) (Pi.single x_1 (ek x_2))) x * lift l (fun y => (fderiv ℝ ψ y) (Pi.single x_1 (ek x_2))) x + W (x x_1).1 * (lift l ψ x * lift l ψ x) + (∑ i, (if x_1 = i then 0 else 1 / 2) * U ((x x_1).1, (x i).1)) * (lift l ψ x * lift l ψ x)) = lift l (fun x => …) x
    simp only [lift, kinetic]; rw [mul_sum, sum_mul, ← sum_add_distrib, mul_sum]; refine sum_congr rfl fun i _ => ?_
    --> i : Fin n;  x✝ : i ∈ univ  ⊢ (long)
    simp only [Fin.sum_univ_three, ek, ind]; split_ifs <;> ring
  have := congrArg J (funext b')
  --> this : (J fun x => N l * ed τ W U f x) = J fun x => ∑ p, N l ^ 2 * ed τ W U (lift l ψ) (x ∘ ⇑p)
  rw [J_sum _ fun p => ((ed_good τ (lift_good l c.continuous h) (lift_sm l c h) w u).perm p).mul continuous_const] at this
  --> this : (J fun x => N l * ed τ W U f x) = ∑ i, J fun x => N l ^ 2 * ed τ W U (lift l ψ) (x ∘ ⇑i)
  simp only [J_mul, J_perm, e, J_lift, sum_const, card_univ, Fintype.card_perm, Fintype.card_fin, nsmul_eq_mul] at this
  --> this : N l * J (ed τ W U f) = ↑n.factorial * (N l ^ 2 * ∫ (x : Fin n → Space), τ * kinetic ψ x + (∑ i, (W (x i) + ∑ j, (if i = j then 0 else 1 / 2) * U (x i, x j))) * ψ x ^ 2)
  exact mul_left_cancel₀ N0.ne' (this.trans (by ring))
end
inductive Spn {α : Type} : ((α → α → ℝ) → ℝ) → Prop
  | ev (a b) : Spn fun g => g a b
  | zero : Spn fun _ => 0
  | add {A B} : Spn A → Spn B → Spn fun g => A g + B g
  | mul {A} (c : ℝ) : Spn A → Spn fun g => c * A g
lemma Spn.sum {α ι : Type} (s : Finset ι) {f : ι → (α → α → ℝ) → ℝ} (h : ∀ i, Spn (f i)) : Spn (fun x => ∑ i ∈ s, f i x) := by
  induction s using Finset.cons_induction with
  --> ⊢ Spn fun x => ∑ i ∈ ∅, f i x
  | empty => exact .zero
  --> a : ι;  h✝ : a ∉ s;  ih : Spn fun x => ∑ i ∈ s, f i x  ⊢ Spn fun x => ∑ i ∈ cons a s h✝, f i x
  | cons a s _ ih => simpa only [sum_cons] using (h a).add ih
lemma Spn.le {α β : Type} [Fintype β] {A} (h : Spn A) (v : β → α → V n) (F : β → Fn n) (G : ∀ s, Good (F s))
    (l : ∀ s x, A (fun a b => v s a x * v s b x) ≤ F s x) : A (fun a b => ∑ s, vp (v s a) (v s b)) ≤ (∑ s, J (F s)) / n.factorial := by
  have : (∀ s, Good fun x => A fun a b => v s a x * v s b x) ∧ A (fun a b => ∑ s, vp (v s a) (v s b)) = (∑ s, J fun x => A fun a b => v s a x * v s b x) / n.factorial := by
    clear l
    induction h with
    --> a b : α
    --> ⊢ (∀ (s : β), Good fun x => (fun g => g a b) fun a b => (v s a) x * (v s b) x) ∧ ((fun g => g a b) …) = (∑ s, J fun x => (fun g => g a b) fun a b => (v s a) x * (v s b) x) / ↑n.factorial
    | ev a b => exact ⟨fun _ => V.gm _ _, by simp [vp_def, sum_div]⟩
    --> ⊢ (∀ (s : β), Good fun x => (fun x => 0) fun a b => (v s a) x * (v s b) x) ∧ ((fun x => 0) …) = (∑ s, J fun x => (fun x => 0) fun a b => (v s a) x * (v s b) x) / ↑n.factorial
    | zero => exact ⟨fun _ => .zero, by simp [J]⟩
    --> a✝¹ : Spn A✝;  a✝ : Spn B✝
    --> a : (∀ (s : β), Good fun x => A✝ fun a b => (v s a) x * (v s b) x) ∧ (A✝ fun a b => ∑ s, (vp (v s a)) (v s b)) = (∑ s, J fun x => A✝ fun a b => (v s a) x * (v s b) x) / ↑n.factorial
    --> b : (∀ (s : β), Good fun x => B✝ fun a b => (v s a) x * (v s b) x) ∧ (B✝ fun a b => ∑ s, (vp (v s a)) (v s b)) = (∑ s, J fun x => B✝ fun a b => (v s a) x * (v s b) x) / ↑n.factorial
    --> ⊢ (∀ (s : β), Good fun x => (fun g => A✝ g + B✝ g) fun a b => (v s a) x * (v s b) x) ∧ ((fun g => A✝ g + B✝ g) …) = (∑ s, J fun x => (fun g => A✝ g + B✝ g) fun a b => (v s a) x * (v s b) x) / ↑n.factorial
    | add _ _ a b => exact ⟨fun s => (a.1 s).add (b.1 s), by simp only [a.2, b.2, J_add (a.1 _) (b.1 _), sum_add_distrib, add_div]⟩
    --> c : ℝ;  a✝ : Spn A✝
    --> a : (∀ (s : β), Good fun x => A✝ fun a b => (v s a) x * (v s b) x) ∧ (A✝ fun a b => ∑ s, (vp (v s a)) (v s b)) = (∑ s, J fun x => A✝ fun a b => (v s a) x * (v s b) x) / ↑n.factorial
    --> ⊢ (∀ (s : β), Good fun x => (fun g => c * A✝ g) fun a b => (v s a) x * (v s b) x) ∧ ((fun g => c * A✝ g) …) = (∑ s, J fun x => (fun g => c * A✝ g) fun a b => (v s a) x * (v s b) x) / ↑n.factorial
    | mul c _ a => exact ⟨fun s => (a.1 s).mul continuous_const, by simp only [a.2, J_mul, ← mul_sum, mul_div_assoc]⟩
  rw [this.2]; gcongr with s; /-> s : β;  a✝ : s ∈ univ  ⊢ (J fun x => A fun a b => (v s a) x * (v s b) x) ≤ J (F s) -/ exact J_mono (this.1 s) (G s) (l s)
def hf (τ : ℝ) (W : C) (δ : ℝ) (f : C) (d : Fin 3 → C) : ℝ := τ / 2 * ∑ k, ip (d k) (d k) + ip (mul W f) f + δ * ip f f
def One (τ : ℝ) (W : C) (δ : ℝ) (A : (C → C → ℝ) → ℝ) : Prop := Spn A ∧ ∀ f d, (∀ k, HasD k f (d k)) → A (fun a b => ip a f * ip b f) ≤ hf τ W δ f d
def Two (k : Space × Space → ℝ) (B : (C × C → C × C → ℝ) → ℝ) : Prop := Spn B ∧ ∀ F, ∃ G : Nice (Space × Space),
  B (fun a b => ip (ten a.1 a.2) F * ip (ten b.1 b.2) F) ≤ 2 * ip G F - ∫ x, k x * G x * G x
lemma One.le {τ W δ A} (h : One τ W δ A) (f : V 18) (S : Sm f) : A (g1 f) ≤ J (e1 τ (fun x => W x + δ) f 0) / (17).factorial := by
  have G := e1_good τ f.good S (W := fun x => W x + δ) (by fun_prop) 0
  --> G : Good (e1 τ (fun x => W x + δ) (⇑f) 0)
  rw [J_succ G]
  --> ⊢ A (g1 f) ≤ (∑ s, J fun x => ∫ (y : Space), e1 τ (fun x => W x + δ) (⇑f) 0 (cn (y, s) x)) / ↑(Nat.factorial 17)
  refine h.1.le (fun s a => an s a f) _ G.itg fun s x => ?_
  --> s : Bool;  x : Fin 17 → Om  ⊢ (A fun a b => (((an s) a) f) x * (((an s) b) f) x) ≤ …
  simp only [an_ip]
  --> ⊢ (A fun a b => (ip a) (⋯.sl s x) * (ip b) (⋯.sl s x)) ≤ …
  let d (k) := (S.dv 0 k).1.sl s x
  let g := f.good.sl s x
  refine (h.2 g d fun k y => ?_).trans_eq ?_
  --> k : Fin 3;  y : Space  ⊢ HasDerivAt (fun t => g (y + t • ek k)) ((d k) y) 0
  · have e (t) : shf 0 k t (cn (y, s) x) = cn (y + t • ek k, s) x := by funext i; /-> i : Fin (17 + 1)  ⊢ shf 0 k t (cn (y, s) x) i = cn (y + t • ek k, s) x i -/ cases i using Fin.cases <;> simp [shf]
    have := (S.dv 0 k).2 (cn (y, s) x)
    --> this : HasDerivAt (fun t => f (shf 0 k t (cn (y, s) x))) (dv 0 k (⇑f) (cn (y, s) x)) 0
    simp only [e] at this; /-> this : HasDerivAt (fun t => f (cn (y + t • ek k, s) x)) (dv 0 k (⇑f) (cn (y, s) x)) 0 -/ exact this
  --> ⊢ hf τ W δ g d = ∫ (y : Space), e1 τ (fun x => W x + δ) (⇑f) 0 (cn (y, s) x)
  trans Itg ((τ / 2) • ∑ k, mul (d k) (d k) + (mul (mul W g) g + δ • mul g g))
  --> ⊢ hf τ W δ g d = Itg ((τ / 2) • ∑ k, (mul (d k)) (d k) + ((mul ((mul W) g)) g + δ • (mul g) g))
  · simp [hf, ip, add_assoc]
  --> ⊢ Itg ((τ / 2) • ∑ k, (mul (d k)) (d k) + ((mul ((mul W) g)) g + δ • (mul g) g)) = …
  refine integral_congr_ae (ae_of_all _ fun y => ?_)
  --> y : Space  ⊢ … y = (fun y => …) y
  simp only [add_ap, smul_ap, sum_ap, mul_ap, mul_assoc, ← add_mul]; /-> ⊢ τ / 2 * ∑ i, (d i) y * (d i) y + (W y + δ) * (g y * g y) = e1 τ (fun x => W x + δ) (⇑f) 0 (cn (y, s) x) -/ rfl
lemma Two.le {k B} (h : Two k B) (b : BC k) (p : ∀ x, 0 < k x) (f : V 18) :
    B (fun a b => D f a.1 a.2 b.1 b.2) ≤ J (e2 (fun x => (k x)⁻¹) f 0 1) / (16).factorial := by
  have c : Continuous fun x => (k x)⁻¹ := b.1.inv₀ fun x => (p x).ne'
  have G := e2_good f.good c 0 1
  --> G : Good (e2 (fun x => (k x)⁻¹) (⇑f) 0 1)
  rw [J_succ G]; simp only [J_succ (G.itg _), D, ← Fintype.sum_prod_type']
  --> ⊢ (B fun a b => ∑ x, (vp (((an x.2) a.2) (((an x.1) a.1) f))) (((an x.2) b.2) (((an x.1) b.1) f))) ≤ (∑ x, J fun x_1 => ∫ (y : Space) (y_1 : Space), e2 (fun x => (k x)⁻¹) (⇑f) 0 1 (cn (y_1, x.1) (cn (y, x.2) x_1))) / ↑(Nat.factorial 16)
  refine h.1.le (fun (s : Bool × Bool) a => an s.2 a.2 (an s.1 a.1 f)) _ (fun s => (G.itg s.1).itg s.2) fun s x => ?_
  --> s : Bool × Bool;  x : Fin 16 → Om
  --> ⊢ (B fun a b => (((an s.2) a.2) (((an s.1) a.1) f)) x * (((an s.2) b.2) (((an s.1) b.1) f)) x) ≤ ∫ (y : Space) (y_1 : Space), e2 (fun x => (k x)⁻¹) (⇑f) 0 1 (cn (y_1, s.1) (cn (y, s.2) x))
  simp only [an2_ip]
  --> ⊢ (B fun a b => (ip ((ten a.1) a.2)) (⋯.sl2 s.1 s.2 x) * (ip ((ten b.1) b.2)) (⋯.sl2 s.1 s.2 x)) ≤ …
  let F := f.good.sl2 s.1 s.2 x
  obtain ⟨g, l⟩ := h.2 F
  --> g : Nice (Space × Space)
  --> l : (B fun a b => (ip ((ten a.1) a.2)) F * (ip ((ten b.1) b.2)) F) ≤ 2 * (ip g) F - ∫ (x : Space × Space), k x * g x * g x
  have i : Integrable fun y => (k y)⁻¹ * (F y * F y) :=
    (c.mul (mul F F).cont).integrable_of_hasCompactSupport (f.good.scs2 s.1 s.2 x).mul_left.mul_left
  refine l.trans (le_of_le_of_eq ?_ (integral_prod_symm _ i))
  --> ⊢ 2 * (ip g) F - ∫ (x : Space × Space), k x * g x * g x ≤ ∫ (z : Space × Space), (k z)⁻¹ * (F z * F z) ∂volume.prod volume
  have j : Integrable fun y => 2 * (g y * F y) := (mul g F).int.const_mul 2
  have j' := (b.mul g.bc).imul g.int
  --> j' : Integrable (fun x => k x * g x * g x) volume
  rw [ip_def, ← integral_const_mul, ← integral_sub j j']
  --> ⊢ ∫ (a : Space × Space), 2 * (g a * F a) - k a * g a * g a ≤ …
  refine integral_mono (j.sub j') i fun y => (le_inv_mul_iff₀ (p y)).2 ?_
  --> y : Space × Space  ⊢ k y * (2 * (g y * F y) - k y * g y * g y) ≤ F y * F y
  beta_reduce; nlinarith [sq_nonneg (k y * g y - F y)]
lemma reduce {τ W δ A k B} (a : One τ W δ A) (h : Two k B) (b : BC k) (p : ∀ x, 0 < k x) {E : ℝ}
    (e : ∀ f : V 18, E * vp f f ≤ 2 * A (g1 f) + B fun a b => D f a.1 a.2 b.1 b.2) {ψ : (Fin 18 → Space) → ℝ}
    (c : ContDiff ℝ 1 ψ) (s : HasCompactSupport ψ) (y : ∀ i j : Fin 18, i ≠ j → (i.val < 9 ↔ j.val < 9) → ∀ x, ψ (x ∘ Equiv.swap i j) = -ψ x) :
    E / 2 * ∫ x, ψ x ^ 2 ≤ ∫ x, τ * kinetic ψ x + (∑ i, (W (x i) + δ + ∑ j, (if i = j then 0 else 1 / 2) * (k (x i, x j))⁻¹)) * ψ x ^ 2 := by
  obtain ⟨f, m, m0, S, q⟩ := spin (fun i : Fin 18 => decide (i.val < 9)) (fun i j a b => y i j a (by simpa using b)) c s
  --> f : V 18;  m : ℝ;  m0 : 0 < m;  S : Sm ⇑f
  --> q : ∀ (τ : ℝ) (W : Space → ℝ) (U : Space × Space → ℝ), Continuous W → Continuous U → J (ed τ W U ⇑f) = m * ∫ (x : Fin 18 → Space), τ * kinetic ψ x + (∑ i, (W (x i) + ∑ j, (if i = j then 0 else 1 / 2) * U (x i, x j))) * ψ x ^ 2
  have c : Continuous fun x => (k x)⁻¹ := b.1.inv₀ fun x => (p x).ne'
  have w : Continuous fun x => W x + δ := by fun_prop
  have z : ed 0 (fun _ => 1 / 18) (fun _ => 0) f = fun x => f x * f x := by funext x; /-> x : Fin 18 → Om  ⊢ ed 0 (fun x => 1 / 18) (fun x => 0) (⇑f) x = f x * f x -/ simp [ed, e1, e2]
  --> z : ed 0 (fun x => 1 / 18) (fun x => 0) ⇑f = fun x => f x * f x
  have n : J (fun x => f x * f x) = m * ∫ x, ψ x ^ 2 := by rw [← z, q _ _ _ continuous_const continuous_const]; /-> ⊢ m * ∫ (x : Fin 18 → Space), 0 * kinetic ψ x + (∑ i, (1 / 18 + ∑ j, (if i = j then 0 else 1 / 2) * 0)) * ψ x ^ 2 = m * ∫ (x : Fin 18 → Space), ψ x ^ 2 -/ simp
  refine le_of_mul_le_mul_left ?_ m0
  --> ⊢ m * (E / 2 * ∫ (x : Fin 18 → Space), ψ x ^ 2) ≤ m * …
  rw [← q τ _ _ w c, J_ed τ f S w c]
  --> ⊢ … ≤ 18 * J (e1 τ (fun x => W x + δ) (⇑f) 0) + 153 * J (e2 (fun x => (k x)⁻¹) (⇑f) 0 1)
  have h1 := a.le f S; have h2 := h.le b p f; have h3 := e f
  --> h1 : A (g1 f) ≤ J (e1 τ (fun x => W x + δ) (⇑f) 0) / ↑(Nat.factorial 17)
  --> h2 : (B fun a b => D f a.1 a.2 b.1 b.2) ≤ J (e2 (fun x => (k x)⁻¹) (⇑f) 0 1) / ↑(Nat.factorial 16)
  --> h3 : E * (vp f) f ≤ 2 * A (g1 f) + B fun a b => D f a.1 a.2 b.1 b.2
  rw [vp_def, n] at h3
  --> h3 : E * ((m * ∫ (x : Fin 18 → Space), ψ x ^ 2) / ↑(Nat.factorial 18)) ≤ …
  norm_num [Nat.factorial] at h1 h2 h3; /-> h1 : A (g1 f) ≤ J (e1 τ (fun x => W x + δ) (⇑f) 0) / 355687428096000;  h2 : (B fun a b => D f a.1 a.2 b.1 b.2) ≤ J (e2 (fun x => (k x)⁻¹) (⇑f) 0 1) / 20922789888000;  h3 : E * (… / 6402373705728000) ≤ … -/ linarith
section
variable {ψ : (Fin n → Space) → ℝ} (c : ContDiff ℝ 1 ψ) (s : HasCompactSupport ψ)
def kin (ψ : (Fin n → Space) → ℝ) (i : Fin n) (x : Fin n → Space) : ℝ := ∑ k, fderiv ℝ ψ x (Pi.single i (ek k)) ^ 2 / 2
include c s
lemma imulψ {g : (Fin n → Space) → ℝ} (h : Continuous g) : Integrable fun x => g x * ψ x ^ 2 :=
  by
  have := c.continuous
  --> this : Continuous ψ
  simp only [sq]
  --> ⊢ Integrable (fun x => g x * (ψ x * ψ x)) volume
  exact Continuous.integrable_of_hasCompactSupport (by fun_prop) (s.mul_left (f := ψ) |>.mul_left (f := g))
lemma kin_int (i) : Integrable (kin ψ i) := integrable_finset_sum _ fun k _ => by
  --> ⊢ Integrable (fun a => (fderiv ℝ ψ a) (Pi.single i (ek k)) ^ 2 / 2) volume
  have := c.continuous_fderiv one_ne_zero
  --> this : Continuous (fderiv ℝ ψ)
  exact Continuous.integrable_of_hasCompactSupport (by fun_prop) ((s.fderiv_apply ℝ _).comp_left (g := (· ^ 2 / 2)) (by simp))
lemma hardy0 (i) (R : Space) {e : ℝ} (he : 0 < e) : ∫ x, ‖x i - R‖ ^ 2 / (‖x i - R‖ ^ 2 + e) ^ 2 * ψ x ^ 2 ≤ 8 * ∫ x, kin ψ i x := by
  let r (x : Fin n → Space) := ‖x i - R‖ ^ 2 + e
  have r0 (x) : r x ≠ 0 := by positivity
  have rc : Continuous r := by fun_prop
  let F (k) (x : Fin n → Space) := (x i - R) k / r x
  let G (k) (x : Fin n → Space) := (r x - 2 * (x i - R) k ^ 2) / r x ^ 2
  let d (k x) := fderiv ℝ ψ x (Pi.single i (ek k))
  have Fc (k) : Continuous (F k) := .div (by fun_prop) rc r0
  have Gc (k) : Continuous (G k) := .div (by fun_prop) (rc.pow 2) fun x => pow_ne_zero _ (r0 x)
  have c1 := c.continuous_fderiv one_ne_zero
  --> c1 : Continuous (fderiv ℝ ψ)
  have c0 := c.continuous
  --> c0 : Continuous ψ
  have I (k) : Integrable fun x => F k x * (2 * ψ x * d k x) :=
    ((Fc k).mul (by fun_prop)).integrable_of_hasCompactSupport s.mul_left.mul_right.mul_left
  have I2 (k) : Integrable fun x => F k x * (2 * ψ x * d k x) + G k x * ψ x ^ 2 := (I k).add (imulψ c s (Gc k))
  have Z (k) : ∫ x, F k x * (2 * ψ x * d k x) + G k x * ψ x ^ 2 = 0 := by
    rw [integral_add (I k) (imulψ c s (Gc k)), ← eq_neg_iff_add_eq_zero]
    --> ⊢ ∫ (a : Fin n → Space), F k a * (2 * ψ a * d k a) = -∫ (a : Fin n → Space), G k a * ψ a ^ 2
    refine integral_bilinear_hasLineDerivAt_right_eq_neg_left_of_integrable (B := ContinuousLinearMap.mul ℝ ℝ) (v := Pi.single i (ek k))
      (imulψ c s (Gc k)) (I k) (imulψ c s (Fc k)) (fun x _ => ?_) fun x _ => ?_
    --> x : Fin n → Space;  x✝ : x ∈ tsupport fun a => ψ a ^ 2
    --> ⊢ HasLineDerivAt ℝ (F k) (G k x) x (Pi.single i (ek k))
    · have a : HasDerivAt (fun t : ℝ => x i + t • ek k - R) (ek k) 0 := by simpa using (hasDerivAt_id (0 : ℝ)).smul_const (ek k)
      have := (((hasDerivAt_id' (0 : ℝ)).const_add (x i k)).sub_const (R k)).fun_div (a.norm_sq.add_const e) (by positivity)
      --> this : HasDerivAt (fun y => ((x i).ofLp k + y - R.ofLp k) / (‖x i + y • ek k - R‖ ^ 2 + e)) ((1 * (‖x i + 0 • ek k - R‖ ^ 2 + e) - ((x i).ofLp k + 0 - R.ofLp k) * (2 * inner ℝ (x i + 0 • ek k - R) (ek k))) / (‖x i + 0 • ek k - R‖ ^ 2 + e) ^ 2) 0
      refine (this.congr_deriv ?_).congr_of_eventuallyEq (.of_forall fun t => ?_)
      --> ⊢ (1 * (‖x i + 0 • ek k - R‖ ^ 2 + e) - ((x i).ofLp k + 0 - R.ofLp k) * (2 * inner ℝ (x i + 0 • ek k - R) (ek k))) / (‖x i + 0 • ek k - R‖ ^ 2 + e) ^ 2 = G k x
      · simp [G, r, ek, EuclideanSpace.inner_single_right]; /-> ⊢ (‖x i - R‖ ^ 2 + e - ((x i).ofLp k - R.ofLp k) * (2 * ((x i).ofLp k - R.ofLp k))) / (‖x i - R‖ ^ 2 + e) ^ 2 = (‖x i - R‖ ^ 2 + e - 2 * ((x i).ofLp k - R.ofLp k) ^ 2) / (‖x i - R‖ ^ 2 + e) ^ 2 -/ ring
      --> t : ℝ
      --> ⊢ (fun t => F k (x + t • Pi.single i (ek k))) t = (fun y => ((x i).ofLp k + y - R.ofLp k) / (‖x i + y • ek k - R‖ ^ 2 + e)) t
      · simp [F, r, ek]
    --> x : Fin n → Space;  x✝ : x ∈ tsupport (F k)
    --> ⊢ HasLineDerivAt ℝ (fun a => ψ a ^ 2) (2 * ψ x * d k x) x (Pi.single i (ek k))
    · exact (HasDerivAt.fun_pow ((c.differentiable one_ne_zero x).hasFDerivAt.hasLineDerivAt (Pi.single i (ek k))) 2).congr_deriv (by simp [d])
  have I3 := integrable_finset_sum univ fun k _ => I2 k
  --> I3 : Integrable (fun a => ∑ i, (F i a * (2 * ψ a * d i a) + G i a * ψ a ^ 2)) volume
  have I4 := (kin_int c s i).const_mul 8
  --> I4 : Integrable (fun x => 8 * kin ψ i x) volume
  refine (integral_mono_of_nonneg (ae_of_all _ fun x => by simp only [Pi.zero_apply]; positivity) (I4.add (I3.const_mul 2)) (ae_of_all _ fun x => ?_)).trans_eq ?_
  --> x : Fin n → Space
  --> ⊢ … ≤ ((fun x => 8 * kin ψ i x) + fun x => 2 * ∑ i, (F i x * (2 * ψ x * d i x) + G i x * ψ x ^ 2)) x
  · have p : 0 ≤ ∑ k, (2 * d k x + F k x * ψ x) ^ 2 + 6 * e * (ψ x / r x) ^ 2 := by positivity
    refine sub_nonneg.1 (p.trans_eq ?_)
    --> ⊢ ∑ k, (2 * d k x + F k x * ψ x) ^ 2 + 6 * e * (ψ x / r x) ^ 2 = … - ‖x i - R‖ ^ 2 / (‖x i - R‖ ^ 2 + e) ^ 2 * ψ x ^ 2
    simp only [Pi.add_apply, kin, F, G, d, r, EuclideanSpace.real_norm_sq_eq, Fin.sum_univ_three]
    field_simp; ring
  --> ⊢ ∫ (a : Fin n → Space), ((fun x => 8 * kin ψ i x) + fun x => 2 * ∑ i, (F i x * (2 * ψ x * d i x) + G i x * ψ x ^ 2)) a = …
  · rw [integral_add' I4 (I3.const_mul 2), integral_const_mul, integral_const_mul, integral_finset_sum _ fun k _ => I2 k]; /-> ⊢ (8 * ∫ (a : Fin n → Space), kin ψ i a) + 2 * ∑ i, ∫ (a : Fin n → Space), F i a * (2 * ψ a * d i a) + G i a * ψ a ^ 2 = … -/ simp [Z]
lemma hardy (i) (R : Space) : Integrable (fun x => 8 * kin ψ i x - 1 / ‖x i - R‖ ^ 2 * ψ x ^ 2) ∧ 0 ≤ ∫ x, 8 * kin ψ i x - 1 / ‖x i - R‖ ^ 2 * ψ x ^ 2 := by
  let f (m : ℕ) (x : Fin n → Space) := ‖x i - R‖ ^ 2 / (‖x i - R‖ ^ 2 + 1 / (m + 1)) ^ 2 * ψ x ^ 2
  let g (x : Fin n → Space) := 1 / ‖x i - R‖ ^ 2 * ψ x ^ 2
  have I (m) : Integrable (f m) := imulψ c s (.div (by fun_prop) (by fun_prop) fun _ => by positivity)
  have T (x) : Filter.Tendsto (f · x) .atTop (nhds (g x)) := by
    by_cases h : ‖x i - R‖ = 0
    --> h : ‖x i - R‖ = 0
    · simp [f, g, h]
    --> h : ¬‖x i - R‖ = 0
    rw [show g x = ‖x i - R‖ ^ 2 / (‖x i - R‖ ^ 2 + 0) ^ 2 * ψ x ^ 2 by simp only [g, add_zero]; /-> ⊢ 1 / ‖x i - R‖ ^ 2 * ψ x ^ 2 = ‖x i - R‖ ^ 2 / (‖x i - R‖ ^ 2) ^ 2 * ψ x ^ 2 -/ field_simp]
    --> ⊢ Filter.Tendsto (fun x_1 => f x_1 x) Filter.atTop (nhds (‖x i - R‖ ^ 2 / (‖x i - R‖ ^ 2 + 0) ^ 2 * ψ x ^ 2))
    exact (tendsto_const_nhds.div ((tendsto_one_div_add_atTop_nhds_zero_nat.const_add _).pow 2) (by positivity)).mul_const _
  have m := aestronglyMeasurable_of_tendsto_ae _ (fun m => (I m).1) (ae_of_all _ T)
  --> m : AEStronglyMeasurable g volume
  have p : 0 ≤ᵐ[volume] g := ae_of_all _ fun x => by simp only [Pi.zero_apply]; /-> x : Fin n → Space  ⊢ 0 ≤ g x -/ positivity
  have L : ∫⁻ x, .ofReal (g x) ≤ .ofReal (8 * ∫ x, kin ψ i x) := by
    simp only [← (ENNReal.tendsto_ofReal (T _)).liminf_eq]
    --> ⊢ ∫⁻ (x : Fin n → Space), Filter.liminf (fun a => ENNReal.ofReal (f a x)) Filter.atTop ≤ …
    refine (lintegral_liminf_le' fun m => (I m).aemeasurable.ennreal_ofReal).trans (Filter.liminf_le_of_frequently_le' (.of_forall fun m => ?_))
    --> m : ℕ
    --> ⊢ ∫⁻ (a : Fin n → Space), ENNReal.ofReal (f m a) ≤ ENNReal.ofReal (8 * ∫ (x : Fin n → Space), kin ψ i x)
    rw [← ofReal_integral_eq_lintegral_ofReal (I m) (ae_of_all _ fun x => by simp only [Pi.zero_apply]; /-> x : Fin n → Space  ⊢ 0 ≤ f m x -/ positivity)]
    --> ⊢ ENNReal.ofReal (∫ (x : Fin n → Space), f m x) ≤ ENNReal.ofReal (8 * ∫ (x : Fin n → Space), kin ψ i x)
    exact ENNReal.ofReal_le_ofReal (hardy0 c s i R (by positivity))
  have G : Integrable g := ⟨m, (hasFiniteIntegral_iff_ofReal p).2 (L.trans_lt ENNReal.ofReal_lt_top)⟩
  have I4 := (kin_int c s i).const_mul 8
  --> I4 : Integrable (fun x => 8 * kin ψ i x) volume
  refine ⟨I4.sub G, ?_⟩
  --> ⊢ 0 ≤ ∫ (x : Fin n → Space), 8 * kin ψ i x - 1 / ‖x i - R‖ ^ 2 * ψ x ^ 2
  rw [integral_sub I4 G, integral_const_mul, sub_nonneg]
  --> ⊢ ∫ (a : Fin n → Space), g a ≤ 8 * ∫ (a : Fin n → Space), kin ψ i a
  rwa [← ofReal_integral_eq_lintegral_ofReal G p, ENNReal.ofReal_le_ofReal_iff (by unfold kin; positivity)] at L
def IP (f : (Fin n → Space) → ℝ) : Prop := Integrable f ∧ 0 ≤ ∫ x, f x
omit c s
lemma IP.add {f g} (a : IP (n := n) f) (b : IP g) : IP fun x => f x + g x := ⟨a.1.add b.1, by rw [integral_add a.1 b.1]; /-> ⊢ 0 ≤ (∫ (a : Fin n → Space), f a) + ∫ (a : Fin n → Space), g a -/ exact add_nonneg a.2 b.2⟩
lemma IP.mul {f} (a : IP (n := n) f) {c : ℝ} (h : 0 ≤ c) : IP fun x => c * f x := ⟨a.1.const_mul c, by rw [integral_const_mul]; /-> ⊢ 0 ≤ c * ∫ (a : Fin n → Space), f a -/ exact mul_nonneg h a.2⟩
lemma IP.sum {m} {f : Fin m → _} (a : ∀ i, IP (n := n) (f i)) : IP fun x => ∑ i, f i x :=
  ⟨integrable_finset_sum _ fun i _ => (a i).1, by rw [integral_finset_sum _ fun i _ => (a i).1]; /-> ⊢ 0 ≤ ∑ i, ∫ (a : Fin n → Space), f i a -/ exact sum_nonneg fun i _ => (a i).2⟩
end
lemma ae_ne : ∀ᵐ x : Fin n → Space, ∀ i j, i ≠ j → x i ≠ x j := by
  simp only [ae_all_iff]; intro i j h
  have := Measure.addHaar_submodule (volume : Measure (Fin n → Space)) (LinearMap.eqLocus (LinearMap.proj (R := ℝ) (φ := fun _ => Space) i) (LinearMap.proj j)) fun e => by
    simpa [h.symm, ek] using Submodule.eq_top_iff'.1 e (Pi.single i (ek 0))
  exact measure_eq_zero_iff_ae_notMem.1 this
lemma final {τ W δ A k B} (a : One τ W δ A) (h : Two k B) (b : BC k) (p : ∀ x, 0 < k x) {E F : ℝ}
    (e : ∀ f : V 18, E * vp f f ≤ 2 * A (g1 f) + B fun a b => D f a.1 a.2 b.1 b.2) (nu) (R : Fin 4 → Space) (ε : Fin 4 → ℝ) (ε0 : ∀ m, 0 ≤ ε m)
    (hτ : τ = 1 - 8 * ∑ m, ε m) (F0 : F ≤ 0) (H : ∀ x : Fin 18 → Space, (∀ i j, i ≠ j → x i ≠ x j) →
      ∑ i, (W (x i) + δ + ∑ j, (if i = j then 0 else 1 / 2) * (k (x i, x j))⁻¹) - ∑ i, ∑ m, ε m * (1 / ‖x i - R m‖ ^ 2) - E / 2 + F ≤ potential nu x) :
    EnergyAtLeast 18 9 nu F := by
  intro ψ c s y
  --> ψ : (Fin 18 → Space) → ℝ;  c : ContDiff ℝ (↑⊤) ψ;  s : HasCompactSupport ψ
  --> y : ∀ (i j : Fin 18), i ≠ j → (↑i < 9 ↔ ↑j < 9) → ∀ (x : Fin 18 → Space), ψ (x ∘ ⇑(Equiv.swap i j)) = -ψ x
  --> ⊢ F * ∫ (x : Fin 18 → Space), ψ x ^ 2 ≤ ∫ (x : Fin 18 → Space), kinetic ψ x + potential nu x * ψ x ^ 2
  have c : ContDiff ℝ 1 ψ := c.of_le (by simp)
  by_cases I : Integrable fun x => kinetic ψ x + potential nu x * ψ x ^ 2
  swap; rw [integral_undef I]; /-> I : ¬Integrable (fun x => kinetic ψ x + potential nu x * ψ x ^ 2) volume  ⊢ F * ∫ (x : Fin 18 → Space), ψ x ^ 2 ≤ 0 -/ exact mul_nonpos_of_nonpos_of_nonneg F0 (by positivity)
  --> I : Integrable (fun x => kinetic ψ x + potential nu x * ψ x ^ 2) volume
  have r := reduce a h b p e c s y
  --> r : E / 2 * ∫ (x : Fin 18 → Space), ψ x ^ 2 ≤ ∫ (x : Fin 18 → Space), τ * kinetic ψ x + (∑ i, (W (x i) + δ + ∑ j, (if i = j then 0 else 1 / 2) * (k (x i, x j))⁻¹)) * ψ x ^ 2
  have Y := IP.sum fun i => IP.sum fun m => IP.mul (hardy c s i (R m)) (ε0 m)
  --> Y : IP fun x => ∑ i, ∑ i_1, ε i_1 * (8 * kin ψ i x - 1 / ‖x i - R i_1‖ ^ 2 * ψ x ^ 2)
  have ck (i j : Fin 18) : Continuous fun x : Fin 18 → Space => (k (x i, x j))⁻¹ := (b.1.comp (by fun_prop)).inv₀ fun x => (p _).ne'
  have I1 : Integrable fun x => τ * kinetic ψ x + (∑ i, (W (x i) + δ + ∑ j, (if i = j then 0 else 1 / 2) * (k (x i, x j))⁻¹)) * ψ x ^ 2 :=
    ((integrable_finset_sum _ fun i _ => kin_int c s i).const_mul τ).add (imulψ c s (continuous_finset_sum _ fun i _ =>
      .add (by fun_prop) (continuous_finset_sum _ fun j _ => continuous_const.mul (ck i j))))
  have I2 := imulψ c s (continuous_const (y := F - E / 2))
  --> I2 : Integrable (fun x => (F - E / 2) * ψ x ^ 2) volume
  have := integral_mono_ae ((I1.add Y.1).add I2) I (ae_ne.mono fun x hx => ?_)
  --> this : ∫ (x : Fin 18 → Space), (((fun x => τ * kinetic ψ x + (∑ i, (W (x i) + δ + ∑ j, (if i = j then 0 else 1 / 2) * (k (x i, x j))⁻¹)) * ψ x ^ 2) + fun x => ∑ i, ∑ i_1, ε i_1 * (8 * kin ψ i x - 1 / ‖x i - R i_1‖ ^ 2 * ψ x ^ 2)) + fun x => (F - E / 2) * ψ x ^ 2) x ≤ ∫ (x : Fin 18 → Space), kinetic ψ x + potential nu x * ψ x ^ 2
  · rw [integral_add' (I1.add Y.1) I2, integral_add' I1 Y.1, integral_const_mul] at this; /-> this : ((∫ (a : Fin 18 → Space), τ * kinetic ψ a + (∑ i, (W (a i) + δ + ∑ j, (if i = j then 0 else 1 / 2) * (k (a i, a j))⁻¹)) * ψ a ^ 2) + ∫ (a : Fin 18 → Space), ∑ i, ∑ i_1, ε i_1 * (8 * kin ψ i a - 1 / ‖a i - R i_1‖ ^ 2 * ψ a ^ 2)) + (F - E / 2) * ∫ (a : Fin 18 → Space), ψ a ^ 2 ≤ … -/ linarith [Y.2]
  --> x : Fin 18 → Space;  hx : ∀ (i j : Fin 18), i ≠ j → x i ≠ x j
  --> ⊢ (((fun x => τ * kinetic ψ x + (∑ i, (W (x i) + δ + ∑ j, (if i = j then 0 else 1 / 2) * (k (x i, x j))⁻¹)) * ψ x ^ 2) + fun x => ∑ i, ∑ i_1, ε i_1 * (8 * kin ψ i x - 1 / ‖x i - R i_1‖ ^ 2 * ψ x ^ 2)) + fun x => (F - E / 2) * ψ x ^ 2) x ≤ (fun x => …) x
  have := mul_le_mul_of_nonneg_right (H x hx) (sq_nonneg (ψ x))
  --> this : (∑ i, (W (x i) + δ + ∑ j, (if i = j then 0 else 1 / 2) * (k (x i, x j))⁻¹) - ∑ i, ∑ m, ε m * (1 / ‖x i - R m‖ ^ 2) - E / 2 + F) * ψ x ^ 2 ≤ potential nu x * ψ x ^ 2
  have K : kinetic ψ x = ∑ i, kin ψ i x := rfl
  simp only [Pi.add_apply, mul_sub, sum_sub_distrib, ← mul_assoc, ← sum_mul, ← mul_sum, K, hτ]; /-> ⊢ (1 - 8 * ∑ m, ε m) * ∑ i, kin ψ i x + … + ((∑ m, ε m) * 8 * ∑ i, kin ψ i x - (∑ i, ∑ i_1, ε i_1 * (1 / ‖x i - R i_1‖ ^ 2)) * ψ x ^ 2) + (F - E / 2) * ψ x ^ 2 ≤ ∑ i, kin ψ i x + potential nu x * ψ x ^ 2 -/ linarith
end P
end

noncomputable section
open MeasureTheory Finset Real
namespace P
set_option maxHeartbeats 400000
def g0 (a A : ℝ) (n : ℕ) (x : ℝ) : ℝ := (x - A) ^ n * exp (-a * (x - A) ^ 2)
@[fun_prop] lemma g0_cont (a A n) : Continuous (g0 a A n) := by unfold g0; /-> ⊢ Continuous fun x => (x - A) ^ n * rexp (-a * (x - A) ^ 2) -/ fun_prop
lemma g0_int {a : ℝ} (h : 0 < a) (A n) : Integrable (g0 a A n) := by
  have := (integrable_rpow_mul_exp_neg_mul_sq h (s := n) (by linarith [n.cast_nonneg (α := ℝ)])).comp_sub_right A
  --> this : Integrable (fun t => (t - A) ^ ↑n * rexp (-a * (t - A) ^ 2)) volume
  simp only [rpow_natCast] at this; /-> this : Integrable (fun t => (t - A) ^ n * rexp (-a * (t - A) ^ 2)) volume -/ exact this
lemma g0_bc {a : ℝ} (h : 0 < a) (A n) : BC (g0 a A n) := by
  have t := tendsto_rpow_abs_mul_exp_neg_mul_sq_cocompact h n
  --> t : Filter.Tendsto (fun x => |x| ^ ↑n * rexp (-a * x ^ 2)) (Filter.cocompact ℝ) (nhds 0)
  simp only [rpow_natCast] at t
  --> t : Filter.Tendsto (fun x => |x| ^ n * rexp (-a * x ^ 2)) (Filter.cocompact ℝ) (nhds 0)
  let f : ZeroAtInftyContinuousMap ℝ ℝ := ⟨⟨fun x => |x| ^ n * exp (-a * x ^ 2), by fun_prop⟩, t⟩
  refine ⟨g0_cont _ _ _, ‖f.toBCF‖, fun x => le_of_eq_of_le ?_ (f.toBCF.apply_le_norm (x - A))⟩
  --> x : ℝ  ⊢ |g0 a A n x| = f.toBCF (x - A)
  rw [g0, abs_mul, abs_pow, abs_exp]; /-> ⊢ |x - A| ^ n * rexp (-a * (x - A) ^ 2) = f.toBCF (x - A) -/ rfl
lemma g0_d (a A n x) : HasDerivAt (g0 a A n) (n * g0 a A (n - 1) x - 2 * a * g0 a A (n + 1) x) x := by
  have := (hasDerivAt_id' x).sub_const A
  --> this : HasDerivAt (fun x => x - A) 1 x
  refine ((this.fun_pow n).fun_mul ((this.fun_pow 2).const_mul (-a)).exp).congr_deriv ?_
  --> ⊢ ↑n * (x - A) ^ (n - 1) * 1 * rexp (-a * (x - A) ^ 2) + (x - A) ^ n * (rexp (-a * (x - A) ^ 2) * (-a * (↑2 * (x - A) ^ (2 - 1) * 1))) = ↑n * g0 a A (n - 1) x - 2 * a * g0 a A (n + 1) x
  simp [g0]; /-> ⊢ ↑n * (x - A) ^ (n - 1) * rexp (-(a * (x - A) ^ 2)) + -((x - A) ^ n * (rexp (-(a * (x - A) ^ 2)) * (a * (2 * (x - A))))) = ↑n * ((x - A) ^ (n - 1) * rexp (-(a * (x - A) ^ 2))) - 2 * a * ((x - A) ^ (n + 1) * rexp (-(a * (x - A) ^ 2))) -/ ring
def gn {a : ℝ} (h : 0 < a) (A : ℝ) (n : ℕ) : Nice ℝ := nice (g0 a A n) (g0_bc h A n) (g0_int h A n)
def dfa : ℕ → ℝ | 0 => 1 | 1 => 0 | n + 2 => (n + 1) * dfa n
def mu (a : ℝ) (n : ℕ) : ℝ := dfa n * (1 / a / 2) ^ (n / 2)
lemma g0_itg {a : ℝ} (h : 0 < a) (A n) : ∫ x, g0 a A n x = √(π / a) * mu a n := by
  have r (n : ℕ) : ∫ x, g0 a A (n + 1) x = 1 / a / 2 * n * ∫ x, g0 a A (n - 1) x := by
    have I (c n) := (g0_int h A n).const_mul c
    --> I : ∀ (c : ℝ) (n : ℕ), Integrable (fun x => c * g0 a A n x) volume
    have := integral_eq_zero_of_hasDerivAt_of_integrable (g0_d a A n) ((I _ _).sub (I _ _)) (g0_int h A n)
    --> this : ∫ (x : ℝ), ↑n * g0 a A (n - 1) x - 2 * a * g0 a A (n + 1) x = 0
    rw [integral_sub (I _ _) (I _ _), integral_const_mul, integral_const_mul] at this
    --> this : (↑n * ∫ (a_1 : ℝ), g0 a A (n - 1) a_1) - 2 * a * ∫ (a_1 : ℝ), g0 a A (n + 1) a_1 = 0
    field_simp; /-> ⊢ (∫ (x : ℝ), g0 a A (n + 1) x) * a * 2 = ↑n * ∫ (x : ℝ), g0 a A (n - 1) x -/ linarith
  induction n using Nat.twoStepInduction with
  --> ⊢ ∫ (x : ℝ), g0 a A 0 x = √(π / a) * mu a 0
  | zero => simpa [g0, mu, dfa] using (integral_sub_right_eq_self _ A).trans (integral_gaussian a)
  --> ⊢ ∫ (x : ℝ), g0 a A 1 x = √(π / a) * mu a 1
  | one => simp [r 0, mu, dfa]
  --> i : ∫ (x : ℝ), g0 a A n x = √(π / a) * mu a n
  --> a✝ : ∫ (x : ℝ), g0 a A (n + 1) x = √(π / a) * mu a (n + 1)
  --> ⊢ ∫ (x : ℝ), g0 a A (n + 2) x = √(π / a) * mu a (n + 2)
  | more n i _ => simp [r (n + 1), i, mu, dfa]; /-> ⊢ a⁻¹ / 2 * (↑n + 1) * (√(π / a) * (dfa n * (a⁻¹ / 2) ^ (n / 2))) = √(π / a) * ((↑n + 1) * dfa n * (a⁻¹ / 2) ^ (n / 2 + 1)) -/ ring
structure PG where
  a : ℝ
  c : ℝ
  n : ℕ
  E : ℕ → ℝ
def PG.ev (G : PG) (x : ℝ) : ℝ := (∑ u ∈ range (G.n + 1), G.E u * (x - G.c) ^ u) * exp (-G.a * (x - G.c) ^ 2)
def PG.sh (G : PG) (p : ℕ → ℝ) (u : ℕ) : ℝ := ∑ j ∈ range (G.n + 1 - u), G.E (u + j) * ((u + j).choose u : ℕ) * p j
lemma PG.ex (G : PG) (z x : ℝ) {y} (h : y = z + x) : ∑ u ∈ range (G.n + 1), G.E u * y ^ u = ∑ u ∈ range (G.n + 1), G.sh (x ^ ·) u * z ^ u := by
  simp only [PG.sh, sum_mul, h, add_pow, mul_sum]; rw [← sum_range_diag_flip]; congr! 2 with k _ u hu
  --> k : ℕ;  a✝ : k ∈ range (G.n + 1);  u : ℕ;  hu : u ∈ range (k + 1)
  --> ⊢ G.E k * (z ^ u * x ^ (k - u) * ↑(k.choose u)) = G.E (u + (k - u)) * ↑((u + (k - u)).choose u) * x ^ (k - u) * z ^ u
  rw [Nat.add_sub_cancel' (mem_range_succ_iff.1 hu)]; /-> ⊢ G.E k * (z ^ u * x ^ (k - u) * ↑(k.choose u)) = G.E k * ↑(k.choose u) * x ^ (k - u) * z ^ u -/ ring
def ovf (G H : PG) : ℝ := let r := 1 / (G.a + H.a); let d := H.c - G.c; let x := H.a * r * d; let y := x - d
  √(π * r) * exp (-G.a * x * d) * ∑ u ∈ range (G.n + 1), G.sh (x ^ ·) u * ∑ v ∈ range (H.n + 1), H.sh (y ^ ·) v * mu (G.a + H.a) (u + v)
lemma gprod {a b : ℝ} (h : 0 < a + b) (A B x) : exp (-a * (x - A) ^ 2) * exp (-b * (x - B) ^ 2) =
    exp (-a * (b * (1 / (a + b)) * (B - A)) * (B - A)) * exp (-(a + b) * (x - (A + b * (1 / (a + b)) * (B - A))) ^ 2) := by
  rw [← exp_add, ← exp_add]; congr 1; field_simp; /-> ⊢ (-(a * (x - A) ^ 2) + -(b * (x - B) ^ 2)) * (a + b) = -(a * b * (B - A) ^ 2) + -(x * (a + b) - (A * (a + b) + b * (B - A))) ^ 2 -/ ring
lemma ovf_eq {G H : PG} (a : 0 < G.a) (b : 0 ≤ H.a) : ovf G H = ∫ x, G.ev x * H.ev x := by
  have h : 0 < G.a + H.a := by linarith
  have k := gprod h G.c H.c
  --> k : ∀ (x : ℝ), rexp (-G.a * (x - G.c) ^ 2) * rexp (-H.a * (x - H.c) ^ 2) = rexp (-G.a * (H.a * (1 / (G.a + H.a)) * (H.c - G.c)) * (H.c - G.c)) * rexp (-(G.a + H.a) * (x - (G.c + H.a * (1 / (G.a + H.a)) * (H.c - G.c))) ^ 2)
  simp only [ovf, mul_one_div π]
  --> ⊢ √(π / (G.a + H.a)) * rexp (-G.a * (H.a * (1 / (G.a + H.a)) * (H.c - G.c)) * (H.c - G.c)) * ∑ u ∈ range (G.n + 1), G.sh (fun x => (H.a * (1 / (G.a + H.a)) * (H.c - G.c)) ^ x) u * ∑ v ∈ range (H.n + 1), H.sh (fun x => (H.a * (1 / (G.a + H.a)) * (H.c - G.c) - (H.c - G.c)) ^ x) v * mu (G.a + H.a) (u + v) = ∫ (x : ℝ), G.ev x * H.ev x
  generalize H.a * (1 / (G.a + H.a)) * (H.c - G.c) = s at *
  --> s : ℝ;  k : ∀ (x : ℝ), … = rexp (-G.a * s * (H.c - G.c)) * rexp (-(G.a + H.a) * (x - (G.c + s)) ^ 2)
  --> ⊢ √(π / (G.a + H.a)) * rexp (-G.a * s * (H.c - G.c)) * ∑ u ∈ range (G.n + 1), G.sh (fun x => s ^ x) u * ∑ v ∈ range (H.n + 1), H.sh (fun x => (s - (H.c - G.c)) ^ x) v * mu (G.a + H.a) (u + v) = ∫ (x : ℝ), G.ev x * H.ev x
  have (x : ℝ) : G.ev x * H.ev x = exp (-G.a * s * (H.c - G.c)) * ∑ u ∈ range (G.n + 1), G.sh (s ^ ·) u * ∑ v ∈ range (H.n + 1), H.sh ((s - (H.c - G.c)) ^ ·) v * g0 (G.a + H.a) (G.c + s) (u + v) x := by
    rw [PG.ev, PG.ev, mul_mul_mul_comm, k, G.ex (x - (G.c + s)) s (by ring), H.ex (x - (G.c + s)) (s - (H.c - G.c)) (by ring), sum_mul_sum]
    --> ⊢ (∑ i ∈ range (G.n + 1), ∑ j ∈ range (H.n + 1), G.sh (fun x => s ^ x) i * (x - (G.c + s)) ^ i * (H.sh (fun x => (s - (H.c - G.c)) ^ x) j * (x - (G.c + s)) ^ j)) * (rexp (-G.a * s * (H.c - G.c)) * rexp (-(G.a + H.a) * (x - (G.c + s)) ^ 2)) = …
    simp only [sum_mul, mul_sum, g0]; congr! 2; /-> x✝¹ : ℕ;  a✝¹ : x✝¹ ∈ range (G.n + 1);  x✝ : ℕ;  a✝ : x✝ ∈ range (H.n + 1)  ⊢ G.sh (fun x => s ^ x) x✝¹ * (x - (G.c + s)) ^ x✝¹ * (H.sh (fun x => (s - (H.c - G.c)) ^ x) x✝ * (x - (G.c + s)) ^ x✝) * … = rexp (-G.a * s * (H.c - G.c)) * (G.sh (fun x => s ^ x) x✝¹ * (H.sh (fun x => (s - (H.c - G.c)) ^ x) x✝ * ((x - (G.c + s)) ^ (x✝¹ + x✝) * rexp (-(G.a + H.a) * (x - (G.c + s)) ^ 2)))) -/ ring
  have I (c n) := (g0_int h (G.c + s) n).const_mul c
  --> I : ∀ (c : ℝ) (n : ℕ), Integrable (fun x => c * g0 (G.a + H.a) (G.c + s) n x) volume
  simp only [this, integral_const_mul]
  --> ⊢ … = rexp (-G.a * s * (H.c - G.c)) * ∫ (a : ℝ), ∑ u ∈ range (G.n + 1), G.sh (fun x => s ^ x) u * ∑ v ∈ range (H.n + 1), H.sh (fun x => (s - (H.c - G.c)) ^ x) v * g0 (G.a + H.a) (G.c + s) (u + v) a
  rw [integral_finset_sum _ fun _ _ => (integrable_finset_sum _ fun _ _ => I _ _).const_mul _, mul_sum, mul_sum]; congr! 1
  --> x✝ : ℕ;  a✝ : x✝ ∈ range (G.n + 1)
  --> ⊢ … * (G.sh (fun x => s ^ x) x✝ * ∑ v ∈ range (H.n + 1), … * mu (G.a + H.a) (x✝ + v)) = rexp (-G.a * s * (H.c - G.c)) * ∫ (a : ℝ), G.sh (fun x => s ^ x) x✝ * ∑ i ∈ range (H.n + 1), H.sh (fun x => (s - (H.c - G.c)) ^ x) i * g0 (G.a + H.a) (G.c + s) (x✝ + i) a
  rw [integral_const_mul, integral_finset_sum _ fun _ _ => I _ _]
  --> ⊢ … = rexp (-G.a * s * (H.c - G.c)) * (G.sh (fun x => s ^ x) x✝ * ∑ i ∈ range (H.n + 1), ∫ (a : ℝ), …)
  simp only [integral_const_mul, g0_itg h, mul_sum]; congr! 1; /-> a✝¹ : x✝¹ ∈ range (G.n + 1);  a✝ : x✝ ∈ range (H.n + 1)  ⊢ … * (G.sh (fun x => s ^ x) x✝¹ * (H.sh (fun x => (s - (H.c - G.c)) ^ x) x✝ * mu (G.a + H.a) (x✝¹ + x✝))) = rexp (-G.a * s * (H.c - G.c)) * (G.sh (fun x => s ^ x) x✝¹ * (H.sh (fun x => (s - (H.c - G.c)) ^ x) x✝ * (√(π / (G.a + H.a)) * mu (G.a + H.a) (x✝¹ + x✝)))) -/ ring
def PG.conv (G : PG) (t : ℝ) : PG := ⟨G.a * t / (G.a + t), G.c, G.n, fun u => √(π / (G.a + t)) * (t / (G.a + t)) ^ u * G.sh (mu (G.a + t)) u⟩
lemma conv_eq {G : PG} {t : ℝ} (a : 0 < G.a) (b : 0 ≤ t) (x) : (G.conv t).ev x = ∫ y, G.ev y * exp (-t * (x - y) ^ 2) := by
  have h : 0 < G.a + t := by linarith
  have k := gprod h G.c x
  --> k : ∀ (x_1 : ℝ), rexp (-G.a * (x_1 - G.c) ^ 2) * rexp (-t * (x_1 - x) ^ 2) = rexp (-G.a * (t * (1 / (G.a + t)) * (x - G.c)) * (x - G.c)) * rexp (-(G.a + t) * (x_1 - (G.c + t * (1 / (G.a + t)) * (x - G.c))) ^ 2)
  rw [mul_one_div] at k
  --> k : ∀ (x_1 : ℝ), … = rexp (-G.a * (t / (G.a + t) * (x - G.c)) * (x - G.c)) * rexp (-(G.a + t) * (x_1 - (G.c + t / (G.a + t) * (x - G.c))) ^ 2)
  set s := t / (G.a + t) * (x - G.c) with hs
  have (y : ℝ) : G.ev y * exp (-t * (x - y) ^ 2) = ∑ u ∈ range (G.n + 1), ∑ j ∈ range (G.n + 1 - u), (exp (-G.a * s * (x - G.c)) * s ^ u * G.E (u + j) * ((u + j).choose u : ℕ)) * g0 (G.a + t) (G.c + s) j y := by
    rw [PG.ev, mul_assoc, sub_sq_comm x y, k, G.ex s (y - (G.c + s)) (by ring)]
    --> ⊢ (∑ u ∈ range (G.n + 1), G.sh (fun x => (y - (G.c + s)) ^ x) u * s ^ u) * (rexp (-G.a * s * (x - G.c)) * rexp (-(G.a + t) * (y - (G.c + s)) ^ 2)) = …
    simp only [sum_mul, PG.sh, g0]; congr! 2; /-> x✝¹ : ℕ;  a✝¹ : x✝¹ ∈ range (G.n + 1);  x✝ : ℕ;  a✝ : x✝ ∈ range (G.n + 1 - x✝¹)  ⊢ G.E (x✝¹ + x✝) * ↑((x✝¹ + x✝).choose x✝¹) * (y - (G.c + s)) ^ x✝ * s ^ x✝¹ * … = rexp (-G.a * s * (x - G.c)) * s ^ x✝¹ * G.E (x✝¹ + x✝) * ↑((x✝¹ + x✝).choose x✝¹) * ((y - (G.c + s)) ^ x✝ * rexp (-(G.a + t) * (y - (G.c + s)) ^ 2)) -/ ring
  have I (c n) := (g0_int h (G.c + s) n).const_mul c
  --> I : ∀ (c : ℝ) (n : ℕ), Integrable (fun x => c * g0 (G.a + t) (G.c + s) n x) volume
  simp only [this]
  --> ⊢ (G.conv t).ev x = ∫ (y : ℝ), ∑ u ∈ range (G.n + 1), ∑ j ∈ range (G.n + 1 - u), rexp (-G.a * s * (x - G.c)) * s ^ u * G.E (u + j) * ↑((u + j).choose u) * g0 (G.a + t) (G.c + s) j y
  rw [integral_finset_sum _ fun _ _ => integrable_finset_sum _ fun _ _ => I _ _, PG.ev, sum_mul]; refine sum_congr rfl fun u _ => ?_
  --> u : ℕ;  x✝ : u ∈ range (G.n + 1)
  --> ⊢ (G.conv t).E u * (x - (G.conv t).c) ^ u * rexp (-(G.conv t).a * (x - (G.conv t).c) ^ 2) = ∫ (a : ℝ), ∑ i ∈ range (G.n + 1 - u), rexp (-G.a * s * (x - G.c)) * s ^ u * G.E (u + i) * ↑((u + i).choose u) * g0 (G.a + t) (G.c + s) i a
  rw [integral_finset_sum _ fun _ _ => I _ _]
  --> ⊢ … = ∑ i ∈ range (G.n + 1 - u), ∫ (a : ℝ), …
  simp only [integral_const_mul, g0_itg h, mul_sum, sum_mul, PG.conv, PG.sh]; congr! 1
  --> a✝ : x✝ ∈ range (G.n + 1 - u)
  --> ⊢ √(π / (G.a + t)) * (t / (G.a + t)) ^ u * (G.E (u + x✝) * ↑((u + x✝).choose u) * mu (G.a + t) x✝) * (x - G.c) ^ u * rexp (-(G.a * t / (G.a + t)) * (x - G.c) ^ 2) = rexp (-G.a * s * (x - G.c)) * s ^ u * G.E (u + x✝) * ↑((u + x✝).choose u) * (√(π / (G.a + t)) * mu (G.a + t) x✝)
  rw [show -G.a * s * (x - G.c) = -(G.a * t / (G.a + t)) * (x - G.c) ^ 2 by rw [hs]; ring, hs, mul_pow]; generalize t / (G.a + t) = q; /-> q : ℝ  ⊢ √(π / (G.a + t)) * q ^ u * … * (x - G.c) ^ u * … = rexp (-(G.a * t / (G.a + t)) * (x - G.c) ^ 2) * (q ^ u * (x - G.c) ^ u) * G.E (u + x✝) * ↑((u + x✝).choose u) * … -/ ring
def mulPG (a A : ℝ) (n : ℕ) (b B : ℝ) (m : ℕ) : PG := let x := b * (1 / (a + b)) * (B - A)
  ⟨a + b, A + x, n + m, fun u => exp (-a * x * (B - A)) * ∑ i ∈ range (u + 1), x ^ (n - i) * (n.choose i : ℕ) * ((x - (B - A)) ^ (m - (u - i)) * (m.choose (u - i) : ℕ))⟩
open Polynomial in
lemma mulPG_eq {a b} (h : 0 < a) (k : 0 < b) (A n B m x) : (mulPG a A n b B m).ev x = g0 a A n x * g0 b B m x := by
  rw [g0, g0, mul_mul_mul_comm, gprod (add_pos h k)]; simp only [PG.ev, mulPG]
  generalize b * (1 / (a + b)) * (B - A) = s
  --> s : ℝ
  --> ⊢ (∑ u ∈ range (n + m + 1), (rexp (-a * s * (B - A)) * ∑ i ∈ range (u + 1), s ^ (n - i) * ↑(n.choose i) * ((s - (B - A)) ^ (m - (u - i)) * ↑(m.choose (u - i)))) * (x - (A + s)) ^ u) * rexp (-(a + b) * (x - (A + s)) ^ 2) = (x - A) ^ n * (x - B) ^ m * (rexp (-a * s * (B - A)) * rexp (-(a + b) * (x - (A + s)) ^ 2))
  have := eval_eq_sum_range' (p := (X + .C s) ^ n * (X + .C (s - (B - A))) ^ m) (n := n + m + 1)
    (Nat.lt_succ_of_le (natDegree_mul_le.trans (by simp only [natDegree_pow_X_add_C, le_rfl]))) (x - (A + s))
  --> this : eval (x - (A + s)) ((X + Polynomial.C s) ^ n * (X + Polynomial.C (s - (B - A))) ^ m) = ∑ i ∈ range (n + m + 1), ((X + Polynomial.C s) ^ n * (X + Polynomial.C (s - (B - A))) ^ m).coeff i * (x - (A + s)) ^ i
  simp only [coeff_mul, Nat.sum_antidiagonal_eq_sum_range_succ_mk, coeff_X_add_C_pow, eval_mul, eval_pow, eval_add, eval_X, eval_C, Nat.succ_eq_add_one] at this
  --> this : (x - (A + s) + s) ^ n * (x - (A + s) + (s - (B - A))) ^ m = ∑ x_1 ∈ range (n + m + 1), (∑ x ∈ range (x_1 + 1), s ^ (n - x) * ↑(n.choose x) * ((s - (B - A)) ^ (m - (x_1 - x)) * ↑(m.choose (x_1 - x)))) * (x - (A + s)) ^ x_1
  simp only [mul_assoc (exp _), ← mul_sum]
  --> ⊢ rexp (-a * s * (B - A)) * ((∑ i ∈ range (n + m + 1), (∑ i_1 ∈ range (i + 1), s ^ (n - i_1) * ↑(n.choose i_1) * ((s - (B - A)) ^ (m - (i - i_1)) * ↑(m.choose (i - i_1)))) * (x - (A + s)) ^ i) * rexp (-(a + b) * (x - (A + s)) ^ 2)) = …
  rw [← this, show x - (A + s) + s = x - A by ring, show x - (A + s) + (s - (B - A)) = x - B by ring]; /-> ⊢ rexp (-a * s * (B - A)) * ((x - A) ^ n * (x - B) ^ m * rexp (-(a + b) * (x - (A + s)) ^ 2)) = … -/ ring
def basPG (a A : ℝ) (n k : ℕ) : PG := ⟨a, A, n + 2 * k, fun u => if k = 0 then dl u n else
  dl u n * (a * (2 * n + 1)) - dl u (n - 1 - 1) * (n * (n - 1 : ℕ) / 2) - dl u (n + 2) * (2 * a * a)⟩
def bn {a : ℝ} (h : 0 < a) (A : ℝ) (n k : ℕ) : Nice ℝ := if k = 0 then gn h A n else
  (a * (2 * n + 1)) • gn h A n - (n * (n - 1 : ℕ) / 2 : ℝ) • gn h A (n - 1 - 1) - (2 * a * a) • gn h A (n + 2)
lemma basPG_eq {a : ℝ} (h : 0 < a) (A n k x) : (basPG a A n k).ev x = bn h A n k x := by
  simp only [PG.ev, basPG, bn]; split_ifs with e
  --> e : k = 0
  --> ⊢ (∑ x_1 ∈ range (n + 2 * k + 1), dl x_1 n * (x - A) ^ x_1) * rexp (-a * (x - A) ^ 2) = (gn h A n) x
  · rw [sdl (by omega)]; /-> ⊢ (x - A) ^ n * rexp (-a * (x - A) ^ 2) = (gn h A n) x -/ rfl
  --> e : ¬k = 0
  --> ⊢ (∑ x_1 ∈ range (n + 2 * k + 1), (dl x_1 n * (a * (2 * ↑n + 1)) - dl x_1 (n - 1 - 1) * (↑n * ↑(n - 1) / 2) - dl x_1 (n + 2) * (2 * a * a)) * (x - A) ^ x_1) * rexp (-a * (x - A) ^ 2) = ((a * (2 * ↑n + 1)) • gn h A n - (↑n * ↑(n - 1) / 2) • gn h A (n - 1 - 1) - (2 * a * a) • gn h A (n + 2)) x
  simp only [sub_mul (dl _ _ * _), sub_mul (_ - _), mul_assoc (dl _ _), sum_sub_distrib]
  --> ⊢ (∑ x_1 ∈ range (n + 2 * k + 1), dl x_1 n * (a * (2 * ↑n + 1) * (x - A) ^ x_1) - ∑ x_1 ∈ range (n + 2 * k + 1), dl x_1 (n - 1 - 1) * (↑n * ↑(n - 1) / 2 * (x - A) ^ x_1)) * rexp (-a * (x - A) ^ 2) - (∑ x_1 ∈ range (n + 2 * k + 1), dl x_1 (n + 2) * (2 * a * a * (x - A) ^ x_1)) * rexp (-a * (x - A) ^ 2) = …
  rw [sdl (by omega), sdl (by omega), sdl (by omega)]; simp [gn, g0]; /-> ⊢ (a * (2 * ↑n + 1) * (x - A) ^ n - ↑n * ↑(n - 1) / 2 * (x - A) ^ (n - 1 - 1)) * rexp (-(a * (x - A) ^ 2)) - 2 * a * a * (x - A) ^ (n + 2) * rexp (-(a * (x - A) ^ 2)) = a * (2 * ↑n + 1) * ((x - A) ^ n * rexp (-(a * (x - A) ^ 2))) - ↑n * ↑(n - 1) / 2 * ((x - A) ^ (n - 1 - 1) * rexp (-(a * (x - A) ^ 2))) - 2 * a * a * ((x - A) ^ (n + 2) * rexp (-(a * (x - A) ^ 2))) -/ ring
def T1 (f t : Nice ℝ) : Prop := ∃ d : Nice ℝ, (∀ x, HasDerivAt f (d x) x) ∧ ∀ x, HasDerivAt d (((-2 : ℝ) • t) x) x
lemma bn_T {a : ℝ} (h : 0 < a) (A n) : T1 (bn h A n 0) (bn h A n 1) :=
  ⟨(n : ℝ) • gn h A (n - 1) - (2 * a) • gn h A (n + 1), g0_d a A n, fun x =>
    (((g0_d a A (n - 1) x).const_mul (n : ℝ)).fun_sub ((g0_d a A (n + 1) x).const_mul (2 * a))).congr_deriv (by cases n <;> simp [bn, gn] <;> ring)⟩
lemma int3 (f g h : ℝ → ℝ) : ∫ x : Space, f (x 0) * g (x 1) * h (x 2) = (∫ x, f x) * (∫ x, g x) * ∫ x, h x := …  -- left out, as it's much like another proof
def sep (f g h : Nice ℝ) : C := nice (fun x => f (x 0) * g (x 1) * h (x 2))
  (((f.bc.comp (by fun_prop)).mul (g.bc.comp (by fun_prop))).mul (h.bc.comp (by fun_prop))) (by
    --> ⊢ Integrable (fun x => f (x.ofLp 0) * g (x.ofLp 1) * h (x.ofLp 2)) volume
    rw [← (PiLp.volume_preserving_toLp (Fin 3)).integrable_comp_emb (MeasurableEquiv.toLp 2 _).measurableEmbedding]
    --> ⊢ Integrable ((fun x => f (x.ofLp 0) * g (x.ofLp 1) * h (x.ofLp 2)) ∘ WithLp.toLp 2) volume
    have := Integrable.fintype_prod fun i => (![f, g, h] i).int
    --> this : Integrable (fun x => ∏ i, (![f, g, h] i) (x i)) (Measure.pi fun i => volume)
    simp only [Fin.prod_univ_three] at this; /-> this : Integrable (fun x => (![f, g, h] 0) (x 0) * (![f, g, h] 1) (x 1) * (![f, g, h] 2) (x 2)) (Measure.pi fun i => volume) -/ exact this)
@[simp] lemma sep_ap (f g h x) : sep f g h x = f (x 0) * g (x 1) * h (x 2) := rfl
lemma mul_sep (a b c d e f) : mul (sep a b c) (sep d e f) = sep (mul a d) (mul b e) (mul c f) := by ext; simp; /-> x✝ : Space  ⊢ a (x✝.ofLp 0) * b (x✝.ofLp 1) * c (x✝.ofLp 2) * (d (x✝.ofLp 0) * e (x✝.ofLp 1) * f (x✝.ofLp 2)) = a (x✝.ofLp 0) * d (x✝.ofLp 0) * (b (x✝.ofLp 1) * e (x✝.ofLp 1)) * (c (x✝.ofLp 2) * f (x✝.ofLp 2)) -/ ring
lemma ip_sep (a b c d e f) : ip (sep a b c) (sep d e f) = ip a d * ip b e * ip c f :=
  (congrArg Itg (mul_sep ..)).trans (int3 (mul a d) (mul b e) (mul c f))
def IsT (f t : C) : Prop := ∃ d e : Fin 3 → C, (∀ k, HasD k f (d k)) ∧ (∀ k, HasD k (d k) (e k)) ∧ t = (-1 / 2 : ℝ) • ∑ k, e k
lemma sep_d {f d : Nice ℝ} (h : ∀ x, HasDerivAt f (d x) x) (a b) :
    HasD 0 (sep f a b) (sep d a b) ∧ HasD 1 (sep a f b) (sep a d b) ∧ HasD 2 (sep a b f) (sep a b d) := by
  have k (x) : HasDerivAt (fun t => f (x + t)) (d x) 0 := .comp_const_add _ _ (by simpa using h x)
  refine ⟨fun x => ?_, fun x => ?_, fun x => ?_⟩
  --> x : Space  ⊢ HasDerivAt (fun t => (sep f a b) (x + t • ek 0)) ((sep d a b) x) 0
  · simpa [ek] using ((k (x 0)).mul_const (a (x 1))).mul_const (b (x 2))
  --> x : Space  ⊢ HasDerivAt (fun t => (sep a f b) (x + t • ek 1)) ((sep a d b) x) 0
  · simpa [ek] using ((k (x 1)).const_mul (a (x 0))).mul_const (b (x 2))
  --> x : Space  ⊢ HasDerivAt (fun t => (sep a b f) (x + t • ek 2)) ((sep a b d) x) 0
  · simpa [ek] using (k (x 2)).const_mul (a (x 0) * b (x 1))
lemma sep_T {f g h f' g' h'} : T1 f f' → T1 g g' → T1 h h' → IsT (sep f g h) (sep f' g h + sep f g' h + sep f g h')
  | ⟨a, a1, a2⟩, ⟨b, b1, b2⟩, ⟨c, c1, c2⟩ => by
    --> ⊢ IsT (sep f g h) (sep f' g h + sep f g' h + sep f g h')
    refine ⟨![sep a g h, sep f b h, sep f g c], ![sep ((-2 : ℝ) • f') g h, sep f ((-2 : ℝ) • g') h, sep f g ((-2 : ℝ) • h')], fun k => ?_, fun k => ?_, ?_⟩
    --> k : Fin 3  ⊢ HasD k (sep f g h) (![sep a g h, sep f b h, sep f g c] k)
    · fin_cases k; /-> ⊢ HasD ((fun i => i) ⟨0, ⋯⟩) (sep f g h) (![sep a g h, sep f b h, sep f g c] ((fun i => i) ⟨0, ⋯⟩)) -/ exacts [(sep_d a1 _ _).1, (sep_d b1 _ _).2.1, (sep_d c1 _ _).2.2]
    --> k : Fin 3
    --> ⊢ HasD k (![sep a g h, sep f b h, sep f g c] k) (![sep (-2 • f') g h, sep f (-2 • g') h, sep f g (-2 • h')] k)
    · fin_cases k; /-> ⊢ HasD ((fun i => i) ⟨0, ⋯⟩) (![sep a g h, sep f b h, sep f g c] ((fun i => i) ⟨0, ⋯⟩)) (… ((fun i => i) ⟨0, ⋯⟩)) -/ exacts [(sep_d a2 _ _).1, (sep_d b2 _ _).2.1, (sep_d c2 _ _).2.2]
    --> ⊢ sep f' g h + sep f g' h + sep f g h' = (-1 / 2) • ∑ k, ![sep (-2 • f') g h, sep f (-2 • g') h, sep f g (-2 • h')] k
    · ext; simp [Fin.sum_univ_three]; /-> x✝ : Space  ⊢ f' (x✝.ofLp 0) * g (x✝.ofLp 1) * h (x✝.ofLp 2) + f (x✝.ofLp 0) * g' (x✝.ofLp 1) * h (x✝.ofLp 2) + f (x✝.ofLp 0) * g (x✝.ofLp 1) * h' (x✝.ofLp 2) = -(-1 / 2 * (2 * f' (x✝.ofLp 0) * g (x✝.ofLp 1) * h (x✝.ofLp 2))) + -(-1 / 2 * (f (x✝.ofLp 0) * (2 * g' (x✝.ofLp 1)) * h (x✝.ofLp 2))) + -(-1 / 2 * (f (x✝.ofLp 0) * g (x✝.ofLp 1) * (2 * h' (x✝.ofLp 2)))) -/ ring
lemma HasD.add {k f g d e} (a : HasD k f d) (b : HasD k g e) : HasD k (f + g) (d + e) := fun x => (a x).fun_add (b x)
lemma HasD.sub {k f g d e} (a : HasD k f d) (b : HasD k g e) : HasD k (f - g) (d - e) := fun x => (a x).fun_sub (b x)
lemma HasD.smul {k f d} (a : HasD k f d) (c : ℝ) : HasD k (c • f) (c • d) := fun x => (a x).const_mul c
lemma IsT.add {f g s t} : IsT f s → IsT g t → IsT (f + g) (s + t)
  | ⟨_, _, a, b, c⟩, ⟨_, _, d, e, h⟩ => ⟨_, _, fun k => (a k).add (d k), fun k => (b k).add (e k), by simp [c, h, sum_add_distrib]⟩
lemma IsT.smul {f s} (r : ℝ) : IsT f s → IsT (r • f) (r • s)
  | ⟨_, _, a, b, c⟩ => ⟨_, _, fun k => (a k).smul r, fun k => (b k).smul r, by rw [c, ← smul_sum, smul_comm]⟩
lemma IsT.sum {ι : Type} (s : Finset ι) {f g : ι → C} (h : ∀ i, IsT (f i) (g i)) : IsT (∑ i ∈ s, f i) (∑ i ∈ s, g i) := by
  induction s using Finset.cons_induction with
  --> ⊢ IsT (∑ i ∈ ∅, f i) (∑ i ∈ ∅, g i)
  | empty => exact ⟨0, 0, fun _ _ => hasDerivAt_const _ 0, fun _ _ => hasDerivAt_const _ 0, by simp⟩
  --> a : ι;  h✝ : a ∉ s;  ih : IsT (∑ i ∈ s, f i) (∑ i ∈ s, g i)
  --> ⊢ IsT (∑ i ∈ cons a s h✝, f i) (∑ i ∈ cons a s h✝, g i)
  | cons a s _ ih => simpa only [sum_cons] using (h a).add ih
lemma HasD.parts {k f g d e} (a : HasD k f d) (b : HasD k g e) : ip e f = -ip d g := (ip_comm _ _).trans <|
  integral_bilinear_hasLineDerivAt_right_eq_neg_left_of_integrable (B := ContinuousLinearMap.mul ℝ ℝ) (v := ek k) (f := f) (g := g) (f' := d) (g' := e)
    (mul d g).int (mul f e).int (mul f g).int (fun x _ => a x) fun x _ => b x
def Rf : Space ≃ₗᵢ[ℝ] Space := LinearIsometryEquiv.piLpCongrRight 2 ![.neg ℝ, .neg ℝ, .refl ℝ ℝ]
@[simp] lemma Rf0 (x) : Rf x 0 = -x 0 := rfl
@[simp] lemma Rf1 (x) : Rf x 1 = -x 1 := rfl
@[simp] lemma Rf2 (x) : Rf x 2 = x 2 := rfl
@[simp] lemma RfRf (x) : Rf (Rf x) = x := by ext i; /-> i : Fin 3  ⊢ (Rf (Rf x)).ofLp i = x.ofLp i -/ fin_cases i <;> simp
def mir : C →ₗ[ℝ] C := pull Rf Rf.continuous Rf.measurePreserving
@[simp] lemma mir_ap (f x) : mir f x = f (Rf x) := rfl
@[simp] lemma mir_mir (f) : mir (mir f) = f := by ext; /-> x✝ : Space  ⊢ (mir (mir f)) x✝ = f x✝ -/ simp
lemma ip_mir (f g) : ip (mir f) g = ip f (mir g) := by
  conv_lhs => rw [← mir_mir g]
  --> ⊢ (ip (mir f)) (mir (mir g)) = (ip f) (mir g)
  exact ip_pull _ _ _ _ _
lemma HasD.mir {k f d} (a : HasD k f d) : HasD k (mir f) ((![-1, -1, 1] k : ℝ) • mir d) := fun x => by
  --> ⊢ HasDerivAt (fun t => (P.mir f) (x + t • ek k)) ((![-1, -1, 1] k • P.mir d) x) 0
  have e : Rf (ek k) = (![-1, -1, 1] k : ℝ) • ek k := by ext i; /-> i : Fin 3  ⊢ (Rf (ek k)).ofLp i = (![-1, -1, 1] k • ek k).ofLp i -/ fin_cases i <;> fin_cases k <;> simp [ek]
  have := (a (Rf x)).comp_of_eq 0 (hasDerivAt_mul_const (![-1, -1, 1] k : ℝ)) (by simp)
  --> this : HasDerivAt ((fun t => f (Rf x + t • ek k)) ∘ fun x => x * ![-1, -1, 1] k) (d (Rf x) * ![-1, -1, 1] k) 0
  simpa [e, Function.comp_def, smul_smul, mul_comm (d _)] using this
lemma IsT.mir {f s} : IsT f s → IsT (mir f) (mir s)
  | ⟨_, _, a, b, c⟩ => ⟨_, _, fun k => (a k).mir, fun k => (b k).mir.smul _, by simp [c, Fin.sum_univ_three]⟩
def sn (t : ℕ) : ℝ := if t % 2 = 0 then 1 else -1
lemma sn_add (s t) : sn (s + t) = sn s * sn t := by unfold sn; split_ifs <;> first | omega | simp
@[simp] lemma sn_mod (t) : sn (t % 2) = sn t := by simp [sn]
@[simp] lemma sn0 : sn 0 = 1 := by simp [sn]
@[simp] lemma sn1 : sn 1 = -1 := by simp [sn]
lemma sn_c (t) : sn t = 1 ∨ sn t = -1 := by unfold sn; split_ifs <;> simp
def so (t : ℕ) : C →ₗ[ℝ] C := .id + sn t • mir
lemma so_def (t f) : so t f = f + sn t • mir f := rfl
lemma mir_so (t f) : mir (so t f) = sn t • so t f := by rcases sn_c t with h | h <;> simp [so_def, h, add_comm]
lemma ip_so (t f g) : ip (so t f) (so t g) = 2 * (ip f g + sn t * ip f (mir g)) := by
  rcases sn_c t with h | h <;> simp [so_def, h, ip_mir] <;> ring
lemma ip_so2 (f g : ℕ → C) : ip (∑ t ∈ range 2, so t (f t)) (∑ t ∈ range 2, so t (g t)) = ∑ t ∈ range 2, ip (so t (f t)) (so t (g t)) := by
  simp [sum_range_succ, so_def, ip_mir]; ring
lemma IsT.so {f s} (h : IsT f s) (t) : IsT (so t f) (so t s) := h.add (h.mir.smul _)
lemma leh {χ t} (h : IsT χ t) (τ W δ) {f d} (k : ∀ k, HasD k f (d k)) : ∃ e, (∀ k, HasD k (f - χ) (e k)) ∧
    hf τ W δ f d = hf τ W δ (f - χ) e + 2 * ip (τ • t + mul W χ + δ • χ) f - ip (τ • t + mul W χ + δ • χ) χ := by
  obtain ⟨a, b, p, q, rfl⟩ := h
  --> a b : Fin 3 → C;  p : ∀ (k : Fin 3), HasD k χ (a k);  q : ∀ (k : Fin 3), HasD k (a k) (b k)
  --> ⊢ ∃ e, … ∧ hf τ W δ f d = hf τ W δ (f - χ) e + 2 * (ip (τ • (-1 / 2) • ∑ k, b k + (mul W) χ + δ • χ)) f - (ip (τ • (-1 / 2) • ∑ k, b k + (mul W) χ + δ • χ)) χ
  refine ⟨_, fun i => (k i).sub (p i), ?_⟩
  --> ⊢ hf τ W δ f d = (hf τ W δ (f - χ) fun i => d i - a i) + … - …
  simp [hf, Fin.sum_univ_three, (k _).parts (q _), (p _).parts (q _), ip_mul W f χ, ip_comm f χ, ip_comm (d _) (a _)]; ring
lemma leh2 {χ t : ℕ → C} (h : ∀ s, IsT (χ s) (t s)) (τ) {W} (w : mir W = W) (δ) {ε} (he : 0 < ε) (ξ η : ℕ → C)
    (hη : ∀ s, η s = τ • t s + mul W (χ s) + δ • χ s) {f d} (k : ∀ k, HasD k f (d k)) :
    ∃ e, (∀ k, HasD k (f - ∑ s ∈ range 2, so s (χ s)) (e k)) ∧ hf τ W δ (f - ∑ s ∈ range 2, so s (χ s)) e +
    ∑ s ∈ range 2, (2 * ip (so s (ξ s)) f - (ip (so s (η s)) (so s (χ s)) + ip (so s (η s - ξ s)) (so s (η s - ξ s)) / ε)) ≤ hf τ W (δ + ε) f d := by
  obtain ⟨e, a, b⟩ := leh (IsT.sum (range 2) fun s => (h s).so s) τ W δ k
  --> e : Fin 3 → C;  a : ∀ (k : Fin 3), HasD k (f - ∑ i ∈ range 2, (so i) (χ i)) (e k)
  --> b : hf τ W δ f d = hf τ W δ (f - ∑ i ∈ range 2, (so i) (χ i)) e + 2 * (ip (τ • ∑ i ∈ range 2, (so i) (t i) + (mul W) (∑ i ∈ range 2, (so i) (χ i)) + δ • ∑ i ∈ range 2, (so i) (χ i))) f - (ip (τ • ∑ i ∈ range 2, (so i) (t i) + (mul W) (∑ i ∈ range 2, (so i) (χ i)) + δ • ∑ i ∈ range 2, (so i) (χ i))) (∑ i ∈ range 2, (so i) (χ i))
  refine ⟨e, a, ?_⟩
  --> ⊢ hf τ W δ (f - ∑ s ∈ range 2, (so s) (χ s)) e + ∑ s ∈ range 2, (2 * (ip ((so s) (ξ s))) f - ((ip ((so s) (η s))) ((so s) (χ s)) + (ip ((so s) (η s - ξ s))) ((so s) (η s - ξ s)) / ε)) ≤ hf τ W (δ + ε) f d
  have w' (x) : W (Rf x) = W x := congr($w x)
  rw [show τ • _ + mul W _ + δ • _ = ∑ s ∈ range 2, so s (η s) by ext; simp [sum_range_succ, so_def, hη, w']; ring, ip_so2] at b
  --> b : hf τ W δ f d = … + 2 * (ip (∑ s ∈ range 2, (so s) (η s))) f - ∑ t ∈ range 2, (ip ((so t) (η t))) ((so t) (χ t))
  have := ip_sq he (∑ s ∈ range 2, so s (η s - ξ s)) f
  --> this : 0 ≤ ε * (ip f) f + 2 * (ip (∑ s ∈ range 2, (so s) (η s - ξ s))) f + (ip (∑ s ∈ range 2, (so s) (η s - ξ s))) (∑ s ∈ range 2, (so s) (η s - ξ s)) / ε
  rw [ip_so2] at this
  --> this : 0 ≤ … + (∑ t ∈ range 2, (ip ((so t) (η t - ξ t))) ((so t) (η t - ξ t))) / ε
  generalize hf τ W δ (f - _) e = z at *
  --> z : ℝ;  b : hf τ W δ f d = z + … - …  ⊢ z + … ≤ hf τ W (δ + ε) f d
  simp only [hf, sum_range_succ, sum_range_zero, zero_add, map_add, map_sub, LinearMap.add_apply, LinearMap.sub_apply] at b this ⊢
  --> b : τ / 2 * ∑ k, (ip (d k)) (d k) + (ip ((mul W) f)) f + δ * (ip f) f = z + 2 * ((ip ((so 0) (η 0))) f + (ip ((so 1) (η 1))) f) - ((ip ((so 0) (η 0))) ((so 0) (χ 0)) + (ip ((so 1) (η 1))) ((so 1) (χ 1)))
  --> ⊢ (long)
  linear_combination this - b
def G3 (a : ℝ) (x y : Space) : ℝ := exp (-a * ‖x - y‖ ^ 2)
lemma nsq (x y : Space) : ‖x - y‖ ^ 2 = (x 0 - y 0) ^ 2 + (x 1 - y 1) ^ 2 + (x 2 - y 2) ^ 2 := by
  simp [EuclideanSpace.real_norm_sq_eq, Fin.sum_univ_three]
lemma G3_eq (a x y) : G3 a x y = exp (-a * (x 0 - y 0) ^ 2) * exp (-a * (x 1 - y 1) ^ 2) * exp (-a * (x 2 - y 2) ^ 2) := by
  simp only [G3, nsq, mul_add, exp_add]
lemma G3_comm (a x y) : G3 a x y = G3 a y x := by rw [G3, G3, norm_sub_rev]
lemma G3_R (a x y) : G3 a (Rf x) y = G3 a x (Rf y) := by rw [G3, G3, ← Rf.norm_map, map_sub, RfRf]
def gs {a : ℝ} (h : 0 < a) (y : Space) : C := sep (gn h (y 0) 0) (gn h (y 1) 0) (gn h (y 2) 0)
lemma gs_ap {a : ℝ} (h : 0 < a) (y x) : gs h y x = G3 a x y := by simp [gs, gn, g0, G3_eq]
lemma G3_pk {a : ℝ} (h : 0 < a) {α : Type} (s : Finset α) (x : α → Space) : PK s fun i j => G3 a (x i) (x j) := by
  have k : 0 < 2 * a := by linarith
  have e (A B) : ip (gn k A 0) (gn k B 0) = √(π / (2 * a + 2 * a)) * exp (-a * (A - B) ^ 2) := by
    have := fun A => g0_itg (add_pos k k) A 0
    --> this : ∀ (A : ℝ), ∫ (x : ℝ), g0 (2 * a + 2 * a) A 0 x = √(π / (2 * a + 2 * a)) * mu (2 * a + 2 * a) 0
    simp only [g0, pow_zero, one_mul] at this
    --> this : ∀ (A : ℝ), ∫ (x : ℝ), rexp (-(2 * a + 2 * a) * (x - A) ^ 2) = √(π / (2 * a + 2 * a)) * mu (2 * a + 2 * a) 0
    simp only [ip_def, gn, nice_ap, g0, pow_zero, one_mul, gprod (add_pos k k), integral_const_mul, this]
    --> ⊢ rexp (-(2 * a) * (2 * a * (1 / (2 * a + 2 * a)) * (B - A)) * (B - A)) * (√(π / (2 * a + 2 * a)) * mu (2 * a + 2 * a) 0) = …
    rw [mul_comm]; congr 1
    --> ⊢ √(π / (2 * a + 2 * a)) * mu (2 * a + 2 * a) 0 = √(π / (2 * a + 2 * a))
    · simp [mu, dfa]
    --> ⊢ rexp (-(2 * a) * (2 * a * (1 / (2 * a + 2 * a)) * (B - A)) * (B - A)) = rexp (-a * (A - B) ^ 2)
    · congr 1; field_simp; /-> ⊢ -(2 * (B - A) ^ 2) = -((1 + 1) * (A - B) ^ 2) -/ ring
  have p : 0 < √(π / (2 * a + 2 * a)) := by positivity
  generalize √(π / (2 * a + 2 * a)) = c at *
  --> c : ℝ;  e : ∀ (A B : ℝ), (ip (gn k A 0)) (gn k B 0) = c * rexp (-a * (A - B) ^ 2);  p : 0 < c
  refine ((PK.gram ip ip_pos s fun i => gs k (x i)).smul (c := 1 / c ^ 3) (by positivity)).congr fun i _ j _ => ?_
  --> i : α;  x✝¹ : i ∈ s;  j : α;  x✝ : j ∈ s
  --> ⊢ 1 / c ^ 3 * (ip (gs k (x i))) (gs k (x j)) = G3 a (x i) (x j)
  simp only [gs, ip_sep, e, G3_eq]; /-> ⊢ 1 / c ^ 3 * (c * rexp (-a * ((x i).ofLp 0 - (x j).ofLp 0) ^ 2) * (c * rexp (-a * ((x i).ofLp 1 - (x j).ofLp 1) ^ 2)) * (c * rexp (-a * ((x i).ofLp 2 - (x j).ofLp 2) ^ 2))) = rexp (-a * ((x i).ofLp 0 - (x j).ofLp 0) ^ 2) * rexp (-a * ((x i).ofLp 1 - (x j).ofLp 1) ^ 2) * rexp (-a * ((x i).ofLp 2 - (x j).ofLp 2) ^ 2) -/ field_simp
abbrev C2 := Nice (Space × Space)
lemma G3_bc {a : ℝ} (h : 0 ≤ a) : BC fun x : Space × Space => G3 a x.1 x.2 :=
  ⟨by unfold G3; fun_prop, 1, fun x => by simp [G3]; /-> ⊢ 0 ≤ a * ‖x.1 - x.2‖ ^ 2 -/ positivity⟩
def kf {k : Space × Space → ℝ} (b : BC k) : C2 →ₗ[ℝ] C2 →ₗ[ℝ] ℝ := ip ∘ₗ
  (⟨⟨fun f => nice (fun x => k x * f x) (b.mul f.bc) (b.imul f.int), by intros; ext; simp [mul_add]⟩, by intros; ext; simp [mul_left_comm]⟩ : C2 →ₗ[ℝ] C2)
lemma kf_def {k} (b : BC k) (f g) : kf b f g = ∫ x, k x * f x * g x := rfl
lemma kf_comm {k} (b : BC k) (f g) : kf b f g = kf b g f := by simp [kf_def, mul_right_comm]
def mir2 : C2 →ₗ[ℝ] C2 := pull (Prod.map Rf Rf) (by fun_prop) (Rf.measurePreserving.prod Rf.measurePreserving)
@[simp] lemma mir2_ap (f x) : mir2 f x = f (Rf x.1, Rf x.2) := rfl
@[simp] lemma mir2_ten (f g) : mir2 (ten f g) = ten (mir f) (mir g) := rfl
@[simp] lemma mir2_mir2 (f) : mir2 (mir2 f) = f := by ext; /-> x✝ : Space × Space  ⊢ (mir2 (mir2 f)) x✝ = f x✝ -/ simp
@[simp] lemma sw_sw (f) : sw (sw f) = f := rfl
lemma mir2_sw (f) : mir2 (sw f) = sw (mir2 f) := rfl
lemma kf_pull {k} (b : BC k) (e c m) (h : ∀ x, k (e x) = k x) (f g) : kf b (pull e c m f) (pull e c m g) = kf b f g := by
  refine Eq.trans ?_ (ip_pull e c m _ g)
  --> ⊢ … = (ip ((pull e c m) ({ toFun := fun f => nice (fun x => k x * f x) ⋯ ⋯, map_add' := ⋯, map_smul' := ⋯ } f))) ((pull e c m) g)
  exact integral_congr_ae (ae_of_all _ fun x => congrArg (· * f (e x) * g (e x)) (h x).symm)
lemma kf_sep {t : ℝ} (h : 0 ≤ t) (a b c d : C) (f0 f1 f2 h0 h1 h2 : PG) (p : 0 < f0.a ∧ 0 < f1.a ∧ 0 < f2.a ∧ 0 < h0.a ∧ 0 < h1.a ∧ 0 < h2.a)
    (e1 : ∀ x, a x * c x = f0.ev (x 0) * f1.ev (x 1) * f2.ev (x 2)) (e2 : ∀ x, b x * d x = h0.ev (x 0) * h1.ev (x 1) * h2.ev (x 2)) :
    kf (G3_bc h) (ten a b) (ten c d) = ovf f0 (h0.conv t) * ovf f1 (h1.conv t) * ovf f2 (h2.conv t) := by
  have q {G : PG} (a : 0 < G.a) : 0 ≤ (G.conv t).a := by simp only [PG.conv]; /-> ⊢ 0 ≤ G.a * t / (G.a + t) -/ positivity
  obtain ⟨p0, p1, p2, q0, q1, q2⟩ := p
  --> p0 : 0 < f0.a;  p1 : 0 < f1.a;  p2 : 0 < f2.a;  q0 : 0 < h0.a;  q1 : 0 < h1.a;  q2 : 0 < h2.a
  rw [ovf_eq p0 (q q0), ovf_eq p1 (q q1), ovf_eq p2 (q q2), ← int3]
  --> ⊢ ((kf ⋯) ((ten a) b)) ((ten c) d) = ∫ (x : Space), f0.ev (x.ofLp 0) * (h0.conv t).ev (x.ofLp 0) * (f1.ev (x.ofLp 1) * (h1.conv t).ev (x.ofLp 1)) * (f2.ev (x.ofLp 2) * (h2.conv t).ev (x.ofLp 2))
  refine (integral_prod _ (((G3_bc h).mul (ten a b).bc).imul (ten c d).int)).trans ?_
  --> ⊢ ∫ (x : Space), ∫ (y : Space), G3 t (x, y).1 (x, y).2 * ((ten a) b) (x, y) * ((ten c) d) (x, y) ∂volume ∂volume = …
  refine congrArg _ (funext fun x => ?_)
  --> x : Space
  --> ⊢ ∫ (y : Space), G3 t (x, y).1 (x, y).2 * ((ten a) b) (x, y) * ((ten c) d) (x, y) ∂volume = f0.ev (x.ofLp 0) * (h0.conv t).ev (x.ofLp 0) * (f1.ev (x.ofLp 1) * (h1.conv t).ev (x.ofLp 1)) * (f2.ev (x.ofLp 2) * (h2.conv t).ev (x.ofLp 2))
  trans a x * c x * ((h0.conv t).ev (x 0) * (h1.conv t).ev (x 1) * (h2.conv t).ev (x 2))
  swap; rw [e1]; /-> ⊢ f0.ev (x.ofLp 0) * f1.ev (x.ofLp 1) * f2.ev (x.ofLp 2) * ((h0.conv t).ev (x.ofLp 0) * (h1.conv t).ev (x.ofLp 1) * (h2.conv t).ev (x.ofLp 2)) = … -/ ring
  --> ⊢ … = a x * c x * ((h0.conv t).ev (x.ofLp 0) * (h1.conv t).ev (x.ofLp 1) * (h2.conv t).ev (x.ofLp 2))
  rw [conv_eq q0 h, conv_eq q1 h, conv_eq q2 h, ← int3, ← integral_const_mul]; refine congrArg _ (funext fun y => ?_)
  --> y : Space
  --> ⊢ … = a x * c x * (h0.ev (y.ofLp 0) * rexp (-t * (x.ofLp 0 - y.ofLp 0) ^ 2) * (h1.ev (y.ofLp 1) * rexp (-t * (x.ofLp 1 - y.ofLp 1) ^ 2)) * (h2.ev (y.ofLp 2) * rexp (-t * (x.ofLp 2 - y.ofLp 2) ^ 2)))
  trans a x * c x * (b y * d y) * G3 t x y
  --> ⊢ G3 t (x, y).1 (x, y).2 * ((ten a) b) (x, y) * ((ten c) d) (x, y) = a x * c x * (b y * d y) * G3 t x y
  · simp; /-> ⊢ G3 t x y * (a x * b y) * (c x * d y) = a x * c x * (b y * d y) * G3 t x y -/ ring
  --> ⊢ a x * c x * (b y * d y) * G3 t x y = …
  · rw [e2, G3_eq]; /-> ⊢ a x * c x * (h0.ev (y.ofLp 0) * h1.ev (y.ofLp 1) * h2.ev (y.ofLp 2)) * (… * … * …) = a x * c x * (h0.ev (y.ofLp 0) * rexp (-t * (x.ofLp 0 - y.ofLp 0) ^ 2) * (h1.ev (y.ofLp 1) * rexp (-t * (x.ofLp 1 - y.ofLp 1) ^ 2)) * (h2.ev (y.ofLp 2) * rexp (-t * (x.ofLp 2 - y.ofLp 2) ^ 2))) -/ ring
end P
end

noncomputable section
open MeasureTheory Finset Real
namespace P
set_option maxHeartbeats 400000
variable {a : ℝ}
lemma poin0 (h : 0 < a) (A) {f d : ℝ → ℝ} (bf : BC f) (bd : BC d) (D : ∀ x, HasDerivAt f (d x) x) :
    2 * a * ∫ x, (f x + -f A) ^ 2 * g0 a A 0 x ≤ ∫ x, d x ^ 2 * g0 a A 0 x := by
  let k := dslope f A
  have kA : k A = d A := by simp [k, (D A).deriv]
  have e (x) : f x + -f A = (x - A) * k x := (sub_smul_dslope f A x).symm
  have bk : BC k := by
    refine ⟨continuousOn_univ.1 ((continuousOn_dslope Filter.univ_mem).2 ⟨bf.1.continuousOn, (D A).differentiableAt⟩), bd.2.imp fun C c x => ?_⟩
    --> C : ℝ;  c : ∀ (x : ℝ), |d x| ≤ C;  x : ℝ  ⊢ |k x| ≤ C
    by_cases z : x = A
    --> z : x = A
    · rw [z, kA]; /-> ⊢ |d A| ≤ C -/ apply c
    --> z : ¬x = A
    have : |f x + -f A| ≤ C * |x - A| := convex_univ.norm_image_sub_le_of_norm_hasDerivWithin_le (fun x _ => (D x).hasDerivWithinAt) (fun x _ => c x) (Set.mem_univ A) (Set.mem_univ x)
    rw [e, abs_mul, mul_comm] at this; /-> this : |k x| * |x - A| ≤ C * |x - A| -/ exact le_of_mul_le_mul_right this (abs_sub_pos.2 z)
  have D1 (x) : HasDerivAt (fun x => (f x + -f A) * k x) (2 * d x * k x - k x ^ 2) x := by
    by_cases z : x = A
    --> z : x = A
    · rw [z, hasDerivAt_iff_tendsto_slope, show 2 * d A * k A - k A ^ 2 = k A ^ 2 by rw [kA]; /-> ⊢ 2 * d A * d A - d A ^ 2 = d A ^ 2 -/ ring]
      --> ⊢ Filter.Tendsto (slope (fun x => (f x + -f A) * k x) A) (nhdsWithin A {A}ᶜ) (nhds (k A ^ 2))
      refine tendsto_nhdsWithin_congr (fun y hy => ?_) bk.sq.1.continuousWithinAt
      --> y : ℝ;  hy : y ∈ {A}ᶜ  ⊢ k y ^ 2 = slope (fun x => (f x + -f A) * k x) A y
      have : y - A ≠ 0 := sub_ne_zero.2 hy
      simp only [slope_def_field, e]; field_simp; /-> ⊢ k y ^ 2 * (y - A) = k y ^ 2 * (y - A) - A * (1 - 1) * k A ^ 2 -/ ring
    --> z : ¬x = A
    have n := sub_ne_zero.2 z
    --> n : x - A ≠ 0
    refine (((((D x).add_const (-f A)).fun_pow 2).fun_div ((hasDerivAt_id' x).sub_const A) n).congr_deriv ?_).congr_of_eventuallyEq ((eventually_ne_nhds z).mono fun y hy => ?_)
    --> ⊢ (↑2 * (f x + -f A) ^ (2 - 1) * d x * (x - A) - (f x + -f A) ^ 2 * 1) / (x - A) ^ 2 = 2 * d x * k x - k x ^ 2
    · simp only [e]; field_simp; /-> ⊢ ↑2 * ((x - A) * k x) ^ (2 - 1) * d x - (x - A) * k x ^ 2 = (x - A) * k x * (d x * 2 - k x) -/ ring
    --> y : ℝ;  hy : y ≠ A  ⊢ (fun x => (f x + -f A) * k x) y = (fun y => (f y + -f A) ^ 2 / (y - A)) y
    · have := sub_ne_zero.2 hy; simp only [e]; /-> this : y - A ≠ 0  ⊢ (y - A) * k y * k y = ((y - A) * k y) ^ 2 / (y - A) -/ field_simp
  have b := bf.add (.const (-f A))
  --> b : BC fun x => f x + -f A
  have I {f : ℝ → ℝ} (b : BC f) := b.imul (g0_int h A 0)
  --> I : ∀ {f : ℝ → ℝ}, BC f → Integrable (fun x => f x * g0 a A 0 x) volume
  have b2 := ((((BC.const 2).mul bd).mul bk).add ((BC.const (-1)).mul bk.sq)).add ((BC.const (-2 * a)).mul b.sq)
  --> b2 : BC fun x => 2 * d x * k x + -1 * k x ^ 2 + -2 * a * (f x + -f A) ^ 2
  have Z := integral_eq_zero_of_hasDerivAt_of_integrable (fun x => ((D1 x).fun_mul (g0_d a A 0 x)).congr_deriv (by simp [e, g0]; ring)) (I b2) (I (b.mul bk))
  --> Z : ∫ (x : ℝ), (2 * d x * k x + -1 * k x ^ 2 + -2 * a * (f x + -f A) ^ 2) * g0 a A 0 x = 0
  have := integral_mono ((I b2).add ((I b.sq).const_mul (2 * a))) (I bd.sq) fun x => by
    --> x : ℝ
    --> ⊢ ((fun x => (2 * d x * k x + -1 * k x ^ 2 + -2 * a * (f x + -f A) ^ 2) * g0 a A 0 x) + fun x => 2 * a * ((f x + -f A) ^ 2 * g0 a A 0 x)) x ≤ d x ^ 2 * g0 a A 0 x
    have : 0 ≤ (d x - k x) ^ 2 * g0 a A 0 x := by unfold g0; /-> ⊢ 0 ≤ (d x - k x) ^ 2 * ((x - A) ^ 0 * rexp (-a * (x - A) ^ 2)) -/ positivity
    simp only [Pi.add_apply]; /-> ⊢ … + … ≤ d x ^ 2 * g0 a A 0 x -/ linarith
  --> this : ∫ (x : ℝ), ((fun x => (2 * d x * k x + -1 * k x ^ 2 + -2 * a * (f x + -f A) ^ 2) * g0 a A 0 x) + fun x => 2 * a * ((f x + -f A) ^ 2 * g0 a A 0 x)) x ∂volume ≤ ∫ (x : ℝ), d x ^ 2 * g0 a A 0 x ∂volume
  rwa [integral_add' (I b2) ((I b.sq).const_mul _), Z, zero_add, integral_const_mul] at this
def gm (a A : ℝ) : Measure ℝ := ProbabilityTheory.gaussianReal A (1 / (2 * a)).toNNReal
instance (A) : IsProbabilityMeasure (gm a A) := by unfold gm; /-> ⊢ IsProbabilityMeasure (ProbabilityTheory.gaussianReal A (1 / (2 * a)).toNNReal) -/ infer_instance
lemma gm_int (h : 0 < a) (A) (f : ℝ → ℝ) : ∫ x, f x ∂gm a A = (√(π / a))⁻¹ * ∫ x, f x * g0 a A 0 x := by
  have p : 0 < 1 / (2 * a) := by positivity
  rw [gm, ProbabilityTheory.integral_gaussianReal_eq_integral_smul (toNNReal_pos.2 p).ne', ← integral_const_mul]; refine congrArg _ (funext fun x => ?_)
  --> x : ℝ
  --> ⊢ ProbabilityTheory.gaussianPDFReal A (1 / (2 * a)).toNNReal x • f x = (√(π / a))⁻¹ * (f x * g0 a A 0 x)
  simp only [ProbabilityTheory.gaussianPDFReal, coe_toNNReal _ p.le, g0, smul_eq_mul]
  --> ⊢ (√(2 * π * (1 / (2 * a))))⁻¹ * rexp (-(x - A) ^ 2 / (2 * (1 / (2 * a)))) * f x = (√(π / a))⁻¹ * (f x * ((x - A) ^ 0 * rexp (-a * (x - A) ^ 2)))
  rw [show 2 * π * (1 / (2 * a)) = π / a by field_simp, show -(x - A) ^ 2 / (2 * (1 / (2 * a))) = -a * (x - A) ^ 2 by field_simp]; /-> ⊢ (√(π / a))⁻¹ * rexp (-a * (x - A) ^ 2) * f x = (√(π / a))⁻¹ * (f x * ((x - A) ^ 0 * rexp (-a * (x - A) ^ 2))) -/ ring
section
variable {Y : Type} [NormedAddCommGroup Y] [MeasurableSpace Y] [BorelSpace Y] [SecondCountableTopology Y] (ν : Measure Y) [IsProbabilityMeasure ν]
lemma var_eq {f : Y → ℝ} (b : BC f) (c) : ∫ x, (f x + c) ^ 2 ∂ν = ∫ x, f x ^ 2 ∂ν - (∫ x, f x ∂ν) ^ 2 + (∫ x, f x ∂ν + c) ^ 2 := by
  have := ((BC.const 2).mul b).mul (.const c)
  --> this : BC fun x => 2 * f x * c
  simp only [add_sq]
  --> ⊢ ∫ (x : Y), f x ^ 2 + 2 * f x * c + c ^ 2 ∂ν = … + ((∫ (x : Y), f x ∂ν) ^ 2 + (2 * ∫ (x : Y), f x ∂ν) * c + c ^ 2)
  rw [integral_add (b.sq.add this).int (integrable_const _), integral_add b.sq.int this.int, integral_mul_const, integral_const_mul]; simp; /-> ⊢ ∫ (a : Y), f a ^ 2 ∂ν + (2 * ∫ (a : Y), f a ∂ν) * c + c ^ 2 = ∫ (a : Y), f a ^ 2 ∂ν - (∫ (a : Y), f a ∂ν) ^ 2 + ((∫ (a : Y), f a ∂ν) ^ 2 + (2 * ∫ (a : Y), f a ∂ν) * c + c ^ 2) -/ ring
lemma poin1 (h : 0 < a) (A) {f d : ℝ → ℝ} (bf : BC f) (bd : BC d) (D : ∀ x, HasDerivAt f (d x) x) :
    2 * a * (∫ x, f x ^ 2 ∂gm a A - (∫ x, f x ∂gm a A) ^ 2) ≤ ∫ x, d x ^ 2 ∂gm a A := by
  trans 2 * a * ∫ x, (f x + -f A) ^ 2 ∂gm a A
  --> ⊢ … ≤ 2 * a * ∫ (x : ℝ), (f x + -f A) ^ 2 ∂gm a A
  · rw [var_eq _ bf]; gcongr _ * ?_; /-> ⊢ ∫ (x : ℝ), f x ^ 2 ∂gm a A - (∫ (x : ℝ), f x ∂gm a A) ^ 2 ≤ ∫ (x : ℝ), f x ^ 2 ∂gm a A - (∫ (x : ℝ), f x ∂gm a A) ^ 2 + (∫ (x : ℝ), f x ∂gm a A + -f A) ^ 2 -/ simp [sq_nonneg]
  --> ⊢ 2 * a * ∫ (x : ℝ), (f x + -f A) ^ 2 ∂gm a A ≤ ∫ (x : ℝ), d x ^ 2 ∂gm a A
  rw [gm_int h, gm_int h, mul_left_comm]; gcongr _ * ?_; /-> ⊢ 2 * a * ∫ (x : ℝ), (f x + -f A) ^ 2 * g0 a A 0 x ≤ ∫ (x : ℝ), d x ^ 2 * g0 a A 0 x -/ exact poin0 h A bf bd D
lemma BC.itg {F : ℝ × Y → ℝ} (b : BC F) : BC fun x => ∫ y, F (x, y) ∂ν := by
  obtain ⟨c, C, b⟩ := b
  --> c : Continuous F;  C : ℝ;  b : ∀ (x : ℝ × Y), |F x| ≤ C
  refine ⟨continuous_of_dominated (bound := fun _ => C) (fun _ => Continuous.aestronglyMeasurable (by fun_prop)) (fun _ => ae_of_all _ fun _ => b _) (integrable_const C) (ae_of_all _ fun _ => by fun_prop), C, fun x => ?_⟩
  --> x : ℝ  ⊢ |(fun x => ∫ (y : Y), F (x, y) ∂ν) x| ≤ C
  simpa using norm_integral_le_of_norm_le_const (f := fun y => F (x, y)) (ae_of_all ν fun y => b _)
lemma poin2 (h : 0 < a) (A) {f d G : ℝ × Y → ℝ} (bf : BC f) (bd : BC d) (bG : BC G) (D : ∀ x y, HasDerivAt (fun x => f (x, y)) (d (x, y)) x)
    (H : ∀ x, 2 * a * (∫ y, f (x, y) ^ 2 ∂ν - (∫ y, f (x, y) ∂ν) ^ 2) ≤ ∫ y, G (x, y) ∂ν) :
    2 * a * (∫ x, f x ^ 2 ∂(gm a A).prod ν - (∫ x, f x ∂(gm a A).prod ν) ^ 2) ≤ ∫ x, d x ^ 2 + G x ∂(gm a A).prod ν := by
  have s {f : ℝ × Y → ℝ} (b : BC f) (x : ℝ) : BC fun y => f (x, y) := b.comp (by fun_prop)
  obtain ⟨C, c⟩ := bd.2
  --> C : ℝ;  c : ∀ (x : ℝ × Y), |d x| ≤ C
  have p := poin1 h A (bf.itg ν) (bd.itg ν) fun x =>
    (hasDerivAt_integral_of_dominated_loc_of_deriv_le (F := fun x y => f (x, y)) (F' := fun x y => d (x, y)) (bound := fun _ => C) Filter.univ_mem (.of_forall fun x => (s bf x).int.1) (s bf x).int (s bd x).int.1
      (ae_of_all _ fun _ _ _ => c _) (integrable_const C) (ae_of_all _ fun y x _ => D x y)).2
  --> p : 2 * a * (∫ (x : ℝ), (∫ (y : Y), f (x, y) ∂ν) ^ 2 ∂gm a A - (∫ (x : ℝ), ∫ (y : Y), f (x, y) ∂ν ∂gm a A) ^ 2) ≤ ∫ (x : ℝ), (∫ (y : Y), d (x, y) ∂ν) ^ 2 ∂gm a A
  have q := integral_mono (μ := gm a A) (bd.itg ν).sq.int (bd.sq.itg ν).int fun x => by
    --> x : ℝ  ⊢ (∫ (y : Y), d (x, y) ∂ν) ^ 2 ≤ ∫ (y : Y), d (x, y) ^ 2 ∂ν
    simpa using (integral_nonneg fun _ => sq_nonneg _).trans_eq (var_eq ν (s bd x) (-∫ y, d (x, y) ∂ν))
  --> q : ∫ (x : ℝ), (∫ (y : Y), d (x, y) ∂ν) ^ 2 ∂gm a A ≤ ∫ (x : ℝ), ∫ (y : Y), d (x, y) ^ 2 ∂ν ∂gm a A
  have r := integral_mono (μ := gm a A) (((bf.sq.itg ν).int.sub (bf.itg ν).sq.int).const_mul _) (bG.itg ν).int H
  --> r : ∫ (x : ℝ), 2 * a * ((fun x => ∫ (y : Y), f (x, y) ^ 2 ∂ν) - fun x => (∫ (y : Y), f (x, y) ∂ν) ^ 2) x ∂gm a A ≤ ∫ (x : ℝ), ∫ (y : Y), G (x, y) ∂ν ∂gm a A
  rw [integral_const_mul, integral_sub' (bf.sq.itg ν).int (bf.itg ν).sq.int] at r
  --> r : 2 * a * (∫ (a : ℝ), ∫ (y : Y), f (a, y) ^ 2 ∂ν ∂gm a A - ∫ (a : ℝ), (∫ (y : Y), f (a, y) ∂ν) ^ 2 ∂gm a A) ≤ …
  rw [integral_add bd.sq.int bG.int, integral_prod _ bf.int, integral_prod _ bf.sq.int, integral_prod _ bd.sq.int, integral_prod _ bG.int]; /-> ⊢ 2 * a * (∫ (x : ℝ), ∫ (y : Y), f (x, y) ^ 2 ∂ν ∂gm a A - (∫ (x : ℝ), ∫ (y : Y), f (x, y) ∂ν ∂gm a A) ^ 2) ≤ ∫ (x : ℝ), ∫ (y : Y), d (x, y) ^ 2 ∂ν ∂gm a A + ∫ (x : ℝ), ∫ (y : Y), G (x, y) ∂ν ∂gm a A -/ linarith
end
def v3 (x : ℝ × ℝ × ℝ) : Space := !₂[x.1, x.2.1, x.2.2]
@[fun_prop] lemma v3_cont : Continuous v3 := by unfold v3; fun_prop
lemma v3_mp : MeasurePreserving v3 := by
  convert (PiLp.volume_preserving_toLp (Fin 3)).comp ((volume_preserving_piFinSuccAbove (fun _ : Fin 3 => ℝ) 0).symm.comp
    ((MeasurePreserving.id volume).prod (volume_preserving_finTwoArrow ℝ).symm)) using 1
  all_goals first | rfl | (ext x i; fin_cases i <;> rfl)
lemma itg3 (f : C) : ∫ x, f x = ∫ x, ∫ y, ∫ z, f (v3 (x, y, z)) := by
  have i := v3_mp.integrable_comp_of_integrable f.int
  --> i : Integrable (⇑f ∘ v3) volume
  rw [← v3_mp.map_eq, integral_map v3_cont.aemeasurable f.cont.aestronglyMeasurable]
  --> ⊢ ∫ (x : ℝ × ℝ × ℝ), f (v3 x) ∂volume = ∫ (x : ℝ) (y : ℝ) (z : ℝ), f (v3 (x, y, z))
  exact (integral_prod _ i).trans (integral_congr_ae (i.prod_right_ae.mono fun x h => integral_prod _ h))
lemma poin3 (h : 0 < a) (z : Space) {f : C} {d : Fin 3 → C} (D : ∀ k, HasD k f (d k)) :
    ip (mul (gs h z) f) f ≤ ip (gs h z) f ^ 2 / √(π / a) ^ 3 + 1 / a / 2 * ∑ k, ip (mul (gs h z) (d k)) (d k) := by
  have b (f : C) : BC fun x => f (v3 x) := f.bc.comp v3_cont
  have L (k) (p : ℝ → Space) (e : ∀ x y, p x + (y - x) • ek k = p y) (x) : HasDerivAt (fun x => f (p x)) (d k (p x)) x := by
    simpa only [e] using HasDerivAt.comp_sub_const x x (f := fun t : ℝ => f (p x + t • ek k)) (by rw [sub_self]; /-> ⊢ HasDerivAt (fun t => f (p x + t • ek k)) ((d k) (p x)) 0 -/ exact D k _)
  have s {f : ℝ × ℝ × ℝ → ℝ} (b : BC f) (x : ℝ) : BC fun y => f (x, y) := b.comp (by fun_prop)
  have t {f : ℝ × ℝ × ℝ → ℝ} (b : BC f) (x y : ℝ) : BC fun z => f (x, y, z) := b.comp (by fun_prop)
  have := poin2 ((gm a (z 1)).prod (gm a (z 2))) h (z 0) (b f) (b (d 0)) ((b (d 1)).sq.add (b (d 2)).sq)
    (fun x y => L 0 (fun x => v3 (x, y)) (by intros; ext i; fin_cases i <;> simp [v3, ek]) x) fun x =>
    poin2 _ h (z 1) (s (b f) x) (s (b (d 1)) x) (s (b (d 2)) x).sq (fun y z => L 1 (fun y => v3 (x, y, z)) (by intros; ext i; fin_cases i <;> simp [v3, ek]) y) fun y =>
    poin1 h (z 2) (t (b f) x y) (t (b (d 2)) x y) (L 2 (fun z => v3 (x, y, z)) (by intros; ext i; /-> x y : ℝ;  i : Fin 3  ⊢ (v3 (x, y, x✝) + (y✝ - x✝) • ek 2).ofLp i = (v3 (x, y, y✝)).ofLp i -/ fin_cases i <;> simp [v3, ek]))
  --> this : 2 * a * (∫ (x : ℝ × ℝ × ℝ), f (v3 x) ^ 2 ∂(gm a (z.ofLp 0)).prod ((gm a (z.ofLp 1)).prod (gm a (z.ofLp 2))) - (∫ (x : ℝ × ℝ × ℝ), f (v3 x) ∂(gm a (z.ofLp 0)).prod ((gm a (z.ofLp 1)).prod (gm a (z.ofLp 2)))) ^ 2) ≤ ∫ (x : ℝ × ℝ × ℝ), (d 0) (v3 x) ^ 2 + ((d 1) (v3 x) ^ 2 + (d 2) (v3 x) ^ 2) ∂(gm a (z.ofLp 0)).prod ((gm a (z.ofLp 1)).prod (gm a (z.ofLp 2)))
  have e (f : C) : ∫ x, f (v3 x) ∂(gm a (z 0)).prod ((gm a (z 1)).prod (gm a (z 2))) = ip (gs h z) f / √(π / a) ^ 3 := by
    rw [integral_prod _ (b f).int]; simp only [integral_prod _ (s (b f) _).int, gm_int h]
    --> ⊢ (√(π / a))⁻¹ * ∫ (x : ℝ), ((√(π / a))⁻¹ * ∫ (x_1 : ℝ), ((√(π / a))⁻¹ * ∫ (x_2 : ℝ), f (v3 (x, x_1, x_2)) * g0 a (z.ofLp 2) 0 x_2) * g0 a (z.ofLp 1) 0 x_1) * g0 a (z.ofLp 0) 0 x = (ip (gs h z)) f / √(π / a) ^ 3
    rw [show ip (gs h z) f = _ from itg3 (mul (gs h z) f)]
    --> ⊢ … = (∫ (x : ℝ) (y : ℝ) (z_1 : ℝ), ((mul (gs h z)) f) (v3 (x, y, z_1))) / √(π / a) ^ 3
    simp only [← integral_const_mul, ← integral_mul_const, ← integral_div]; congr! 6
    --> ⊢ (√(π / a))⁻¹ * ((√(π / a))⁻¹ * ((√(π / a))⁻¹ * (f (v3 (x✝², x✝¹, x✝)) * g0 a (z.ofLp 2) 0 x✝) * g0 a (z.ofLp 1) 0 x✝¹) * g0 a (z.ofLp 0) 0 x✝²) = ((mul (gs h z)) f) (v3 (x✝², x✝¹, x✝)) / √(π / a) ^ 3
    simp only [mul_ap]; generalize f _ = w; generalize √(π / a) = c; simp [gs, gn, v3]; /-> w c : ℝ  ⊢ c⁻¹ * (c⁻¹ * (c⁻¹ * (w * g0 a (z.ofLp 2) 0 x✝) * g0 a (z.ofLp 1) 0 x✝¹) * g0 a (z.ofLp 0) 0 x✝²) = g0 a (z.ofLp 0) 0 x✝² * g0 a (z.ofLp 1) 0 x✝¹ * g0 a (z.ofLp 2) 0 x✝ * w / c ^ 3 -/ ring
  have e2 (f : C) : ∫ x, f (v3 x) ^ 2 ∂(gm a (z 0)).prod ((gm a (z 1)).prod (gm a (z 2))) = ip (mul (gs h z) f) f / √(π / a) ^ 3 := by
    simpa only [ip_def, mul_ap, sq, mul_assoc] using e (mul f f)
  rw [integral_add (b _).sq.int ((b _).sq.add (b _).sq).int, integral_add (b _).sq.int (b _).sq.int, e] at this
  --> this : 2 * a * (… - ((ip (gs h z)) f / √(π / a) ^ 3) ^ 2) ≤ ∫ (a : ℝ × ℝ × ℝ), (d 0) (v3 a) ^ 2 ∂… + (∫ (a : ℝ × ℝ × ℝ), (d 1) (v3 a) ^ 2 ∂… + ∫ (a : ℝ × ℝ × ℝ), (d 2) (v3 a) ^ 2 ∂(gm a (z.ofLp 0)).prod ((gm a (z.ofLp 1)).prod (gm a (z.ofLp 2))))
  simp only [e2, Fin.sum_univ_three] at this ⊢
  --> this : 2 * a * ((ip ((mul (gs h z)) f)) f / √(π / a) ^ 3 - …) ≤ (ip ((mul (gs h z)) (d 0))) (d 0) / √(π / a) ^ 3 + ((ip ((mul (gs h z)) (d 1))) (d 1) / √(π / a) ^ 3 + (ip ((mul (gs h z)) (d 2))) (d 2) / √(π / a) ^ 3)
  --> ⊢ (ip ((mul (gs h z)) f)) f ≤ (ip (gs h z)) f ^ 2 / √(π / a) ^ 3 + 1 / a / 2 * ((ip ((mul (gs h z)) (d 0))) (d 0) + (ip ((mul (gs h z)) (d 1))) (d 1) + (ip ((mul (gs h z)) (d 2))) (d 2))
  have p : 0 < √(π / a) ^ 3 := by positivity
  generalize √(π / a) ^ 3 = c at *
  --> c : ℝ;  e : ∀ (f : C), … = (ip (gs h z)) f / c;  e2 : ∀ (f : C), … = (ip ((mul (gs h z)) f)) f / c
  --> this : 2 * a * ((ip ((mul (gs h z)) f)) f / c - ((ip (gs h z)) f / c) ^ 2) ≤ (ip ((mul (gs h z)) (d 0))) (d 0) / c + ((ip ((mul (gs h z)) (d 1))) (d 1) / c + (ip ((mul (gs h z)) (d 2))) (d 2) / c)
  --> p : 0 < c  ⊢ (ip ((mul (gs h z)) f)) f ≤ (ip (gs h z)) f ^ 2 / c + …
  field_simp at this ⊢; /-> this : 2 * a * ((ip ((mul (gs h z)) f)) f * c - (ip (gs h z)) f ^ 2) ≤ c * ((ip ((mul (gs h z)) (d 0))) (d 0) + ((ip ((mul (gs h z)) (d 1))) (d 1) + (ip ((mul (gs h z)) (d 2))) (d 2)))  ⊢ 2 * a * (ip ((mul (gs h z)) f)) f * c ≤ 2 * a * (ip (gs h z)) f ^ 2 + c * … -/ linarith
lemma exp_up {y Y : ℝ} (h : |y| ≤ Y) : exp y ≤ y + (exp Y - Y) := by
  have k {y : ℝ} (a : 0 ≤ y) (b : y ≤ Y) : exp y - y ≤ exp Y - Y := by
    have : exp Y = exp y * exp (Y - y) := by simp [← exp_add]
    nlinarith [add_one_le_exp (Y - y), one_le_exp a]
  rw [abs_le] at h
  --> h : -Y ≤ y ∧ y ≤ Y
  rcases le_total 0 y with a | a
  --> a : 0 ≤ y
  · linarith [k a h.2]
  --> a : y ≤ 0
  · linarith [k (y := -y) (by linarith) (by linarith), sinh_le_self_iff.2 a, sinh_eq y]
lemma term_lo (c u : ℝ) {y Y q Q : ℝ} (h : |y| ≤ Y) (a : 0 ≤ q) (b : q ≤ Q) :
    c * exp u * (if 0 < c then 1 - Q else exp Y - Y) + c * exp u * y ≤ c * exp (u + (y - q)) := by
  rw [exp_add, ← mul_assoc, ← mul_add]; split_ifs with p
  --> p : 0 < c  ⊢ c * rexp u * (1 - Q + y) ≤ c * rexp u * rexp (y - q)
  · gcongr; /-> ⊢ 1 - Q + y ≤ rexp (y - q) -/ linarith [add_one_le_exp (y - q)]
  --> p : ¬0 < c  ⊢ c * rexp u * (rexp Y - Y + y) ≤ c * rexp u * rexp (y - q)
  · exact mul_le_mul_of_nonpos_left (by linarith [exp_up h, exp_le_exp.2 (sub_le_self y a)]) (mul_nonpos_of_nonpos_of_nonneg (not_lt.1 p) (exp_pos u).le)
lemma far_lo (c : ℝ) (a0 : 0 ≤ a) {s t : ℝ} (h : s ≤ t) : min c 0 * exp (-a * s) ≤ c * exp (-a * t) :=
  (mul_le_mul_of_nonpos_left (exp_le_exp.2 (by nlinarith)) (min_le_right c 0)).trans (mul_le_mul_of_nonneg_right (min_le_left c 0) (exp_pos _).le)
def bcase (a r h x y z : ℝ) : ℕ := if h + r < |y| ∨ h + r < |x| ∨ h + r < |z| then 0 else if 1 < 4 * a * h * h then 1 else 2
def bsl (k : ℕ) (c a x y z : ℝ) : ℝ := if k = 2 then c * exp (-a * (x * x + y * y + z * z)) else 0
def bcn (k : ℕ) (c a r h x y z : ℝ) : ℝ := if k = 0 then min c 0 * exp (-a * r ^ 2) else if k = 1 then
  min c 0 * exp (-a * (max (|x| - h) 0 ^ 2 + max (|y| - h) 0 ^ 2 + max (|z| - h) 0 ^ 2)) else
  bsl k c a x y z * if 0 < c then 1 - 3 * a * h * h else exp (2 * a * h * (|x| + |y| + |z|)) - 2 * a * h * (|x| + |y| + |z|)
lemma dot_le {u v w h : ℝ} (hu : |u| ≤ h) (hv : |v| ≤ h) (hw : |w| ≤ h) (x y z : ℝ) : |u * x + v * y + w * z| ≤ h * (|x| + |y| + |z|) := by
  refine (abs_add_three _ _ _).trans ?_
  simp only [abs_mul, mul_add]; gcongr
lemma box_lo (c x y z : ℝ) {r h u v w : ℝ} (a0 : 0 ≤ a) (r0 : 0 ≤ r) (hu : |u| ≤ h) (hv : |v| ≤ h) (hw : |w| ≤ h) :
    bcn (bcase a r h x y z) c a r h x y z - 2 * a * bsl (bcase a r h x y z) c a x y z * (u * x + v * y + w * z) ≤ c * exp (-a * ((x + u) ^ 2 + (y + v) ^ 2 + (z + w) ^ 2)) := by
  have k (x : ℝ) {u : ℝ} (hu : |u| ≤ h) : max (|x| - h) 0 ^ 2 ≤ (x + u) ^ 2 := by
    rw [← sq_abs (x + u)]; gcongr; /-> ⊢ max (|x| - h) 0 ≤ |x + u| -/ exact max_le (by linarith [abs_sub_abs_le_abs_add x u]) (abs_nonneg _)
  have l {x u : ℝ} (hu : |u| ≤ h) (e : h + r < |x|) : r ^ 2 ≤ (x + u) ^ 2 := (k x hu).trans' (by gcongr; /-> hu✝ : |u✝| ≤ h;  e : h + r < |x|  ⊢ r ≤ max (|x| - h) 0 -/ exact le_max_of_le_left (by linarith))
  unfold bcase; split_ifs with p q
  --> p : h + r < |y| ∨ h + r < |x| ∨ h + r < |z|
  --> ⊢ bcn 0 c a r h x y z - 2 * a * bsl 0 c a x y z * (u * x + v * y + w * z) ≤ …
  · refine le_of_eq_of_le (by simp [bcn, bsl]) (far_lo c a0 (s := r ^ 2) ?_)
    --> ⊢ r ^ 2 ≤ (x + u) ^ 2 + (y + v) ^ 2 + (z + w) ^ 2
    have := sq_nonneg (x + u); have := sq_nonneg (y + v); have := sq_nonneg (z + w)
    --> this✝¹ : 0 ≤ (x + u) ^ 2;  this✝ : 0 ≤ (y + v) ^ 2;  this : 0 ≤ (z + w) ^ 2
    rcases p with p | p | p <;> [linarith [l hv p]; linarith [l hu p]; linarith [l hw p]]
  --> p : ¬(h + r < |y| ∨ h + r < |x| ∨ h + r < |z|);  q : 1 < 4 * a * h * h
  --> ⊢ bcn 1 c a r h x y z - 2 * a * bsl 1 c a x y z * (u * x + v * y + w * z) ≤ …
  · exact le_of_eq_of_le (by simp [bcn, bsl]) (far_lo c a0 (add_le_add_three (k x hu) (k y hv) (k z hw)))
  --> p : ¬(h + r < |y| ∨ h + r < |x| ∨ h + r < |z|);  q : ¬1 < 4 * a * h * h
  --> ⊢ bcn 2 c a r h x y z - 2 * a * bsl 2 c a x y z * (u * x + v * y + w * z) ≤ …
  have s {u : ℝ} (hu : |u| ≤ h) : u ^ 2 ≤ h ^ 2 := by rw [← sq_abs]; /-> ⊢ |u| ^ 2 ≤ h ^ 2 -/ gcongr
  refine le_of_eq_of_le ?_ ((term_lo c (-a * (x * x + y * y + z * z)) (y := -(2 * a * (u * x + v * y + w * z))) (Y := 2 * a * h * (|x| + |y| + |z|)) (q := a * (u ^ 2 + v ^ 2 + w ^ 2)) (Q := 3 * a * h * h) ?_ (by positivity) ?_).trans_eq ?_)
  --> ⊢ … = (c * rexp (-a * (x * x + y * y + z * z)) * if 0 < c then 1 - 3 * a * h * h else rexp (2 * a * h * (|x| + |y| + |z|)) - 2 * a * h * (|x| + |y| + |z|)) + c * rexp (-a * (x * x + y * y + z * z)) * -(2 * a * (u * x + v * y + w * z))
  · simp only [bcn, bsl, if_true, OfNat.ofNat_ne_zero, OfNat.ofNat_ne_one, if_false]; /-> ⊢ … - 2 * a * (c * rexp (-a * (x * x + y * y + z * z))) * (u * x + v * y + w * z) = (… * if 0 < c then 1 - 3 * a * h * h else rexp (2 * a * h * (|x| + |y| + |z|)) - 2 * a * h * (|x| + |y| + |z|)) + c * rexp (-a * (x * x + y * y + z * z)) * -(2 * a * (u * x + v * y + w * z)) -/ ring
  --> ⊢ |(-(2 * a * (u * x + v * y + w * z)))| ≤ 2 * a * h * (|x| + |y| + |z|)
  · rw [abs_neg, abs_mul, abs_of_nonneg (by positivity), mul_assoc _ h]; gcongr; /-> ⊢ |u * x + v * y + w * z| ≤ h * (|x| + |y| + |z|) -/ exact dot_le hu hv hw ..
  --> ⊢ a * (u ^ 2 + v ^ 2 + w ^ 2) ≤ 3 * a * h * h
  · nlinarith [add_le_add_three (s hu) (s hv) (s hw)]
  --> ⊢ c * rexp (-a * (x * x + y * y + z * z) + (-(2 * a * (u * x + v * y + w * z)) - a * (u ^ 2 + v ^ 2 + w ^ 2))) = …
  · congr 2; /-> ⊢ -a * (x * x + y * y + z * z) + … = -a * … -/ ring
lemma sum_pair {n} (F : Fin n → Fin n → ℝ) (h : ∀ i j, F i j = F j i) : ∑ i, ∑ j ∈ Iio i, F i j = ∑ i, ∑ j, (if i = j then 0 else 1 / 2) * F i j := by
  have a : ∑ i, ∑ j ∈ Iio i, F i j = ∑ i, ∑ j, if j < i then F i j else 0 := by simp [← sum_filter, filter_gt_eq_Iio]
  rw [← add_self_div_two (∑ i, ∑ j ∈ Iio i, F i j), congrArg₂ (· + ·) a (a.trans sum_comm)]
  --> ⊢ ((∑ i, ∑ j, if j < i then F i j else 0) + ∑ y, ∑ x, if y < x then F x y else 0) / 2 = …
  simp only [← sum_add_distrib, sum_div]; congr! 2 with i _ j _
  --> i : Fin n;  a✝¹ : i ∈ univ;  j : Fin n;  a✝ : j ∈ univ
  --> ⊢ ((if j < i then F i j else 0) + if i < j then F j i else 0) / 2 = (if i = j then 0 else 1 / 2) * F i j
  rw [h j i]; /-> ⊢ ((if j < i then F i j else 0) + if i < j then F i j else 0) / 2 = (if i = j then 0 else 1 / 2) * F i j -/ split_ifs <;> first | omega | ring1
lemma onsager (h : 0 < a) (x : Fin 18 → Space) (n) (q : ℕ → ℝ) (z : ℕ → Space) :
    ∑ i, ∑ k ∈ range n, q k * (G3 a (x i) (z k) + G3 a (x i) (Rf (z k))) - 9 - ∑ k ∈ range n, ∑ l ∈ range n, q k * q l * (G3 a (z k) (z l) + G3 a (z k) (Rf (z l)))
    ≤ ∑ i, ∑ j, (if i = j then 0 else 1 / 2) * G3 a (x i) (x j) := by
  have := G3_pk h (univ.disjSum ((range n).disjSum (range n))) (Sum.elim x (Sum.elim z fun k => Rf (z k))) (Sum.elim (fun _ => -1) (Sum.elim q q))
  --> this : 0 ≤ ∑ i ∈ univ.disjSum ((range n).disjSum (range n)), ∑ j ∈ univ.disjSum ((range n).disjSum (range n)), Sum.elim (fun x => -1) (Sum.elim q q) i * (fun i j => G3 a (Sum.elim x (Sum.elim z fun k => Rf (z k)) i) (Sum.elim x (Sum.elim z fun k => Rf (z k)) j)) i j * Sum.elim (fun x => -1) (Sum.elim q q) j
  have e (i j) : (if i = j then 0 else 1 / 2) * G3 a (x i) (x j) = G3 a (x i) (x j) / 2 - if i = j then 1 / 2 else 0 := by
    split_ifs with h
    --> h : i = j  ⊢ 0 * G3 a (x i) (x j) = G3 a (x i) (x j) / 2 - 1 / 2
    · simp [h, G3]
    --> h : ¬i = j  ⊢ 1 / 2 * G3 a (x i) (x j) = G3 a (x i) (x j) / 2 - 0
    · ring
  simp only [e]
  --> ⊢ … ≤ ∑ x_1, ∑ x_2, (G3 a (x x_1) (x x_2) / 2 - if x_1 = x_2 then 1 / 2 else 0)
  simp [sum_add_distrib, mul_add, ← sum_div, G3_comm a (z _) (x _), G3_comm a (Rf _) (x _), G3_R a _ (z _), G3_R a _ (Rf _), mul_right_comm _ (G3 _ _ _), mul_comm (G3 _ _ _)] at this ⊢
  --> ⊢ ∑ x_1, ∑ x_2 ∈ range n, q x_2 * G3 a (x x_1) (z x_2) + ∑ x_1, ∑ x_2 ∈ range n, q x_2 * G3 a (x x_1) (Rf (z x_2)) ≤ (∑ i, ∑ i_1, G3 a (x i) (x i_1)) / 2 - 18 * 2⁻¹ + (∑ x ∈ range n, ∑ x_1 ∈ range n, q x * q x_1 * G3 a (z x) (z x_1) + ∑ x ∈ range n, ∑ x_1 ∈ range n, q x * q x_1 * G3 a (z x) (Rf (z x_1))) + 9
  simp only [sum_comm (s := range n) (t := (univ : Finset (Fin 18)))] at this
  linarith
end P
end

structure FS : Prop where
  a_tc : ((0 : ℝ) < Numerics.«tc»)
  a_mir : (∀ «i» : ℕ, «i» < Numerics.«NP» → (∀ «d» : ℕ, «d» < (3 : ℕ) → (((Numerics.«fa» «d» (Numerics.«pid» «i» (1 : ℕ) «d»)) = (Numerics.«fa» «d» (Numerics.«pid» «i» (0 : ℕ) «d»))) ∧ (((Numerics.«fn» «d» (Numerics.«pid» «i» (1 : ℕ) … (the rest restates the numerics in Lean)
lemma Facts.fs (h : Facts) : FS := …  -- left out, as it's much like another proof

noncomputable section
open MeasureTheory Finset Real Numerics
namespace P
set_option maxHeartbeats 400000
lemma pos_pos (x) : 0 < pos x := by unfold pos; split_ifs <;> simp [*]
lemma fa_pos (d f) : 0 < fa d f := pos_pos _
lemma kr_eq : kr = dl := rfl
lemma pm_eq : pm = sn := rfl
lemma mu_eq (v : ℝ) (j) : (if j % 2 = 1 then 0 else dfac j * v) = dfa j * v := by
  rw [← ite_not, ← ite_zero_mul]; congr 1
  --> ⊢ (if ¬j % 2 = 1 then dfac j else 0) = dfa j
  induction j using Nat.twoStepInduction with
  --> ⊢ (if ¬0 % 2 = 1 then dfac 0 else 0) = dfa 0
  | zero => simp [dfac, dfa]
  --> ⊢ (if ¬1 % 2 = 1 then dfac 1 else 0) = dfa 1
  | one => simp [dfa]
  | more n i _ =>
    --> n : ℕ;  i : (if ¬n % 2 = 1 then dfac n else 0) = dfa n
    --> a✝ : (if ¬(n + 1) % 2 = 1 then dfac (n + 1) else 0) = dfa (n + 1)
    --> ⊢ (if ¬(n + 2) % 2 = 1 then dfac (n + 2) else 0) = dfa (n + 2)
    rw [dfa, ← i, Nat.add_mod_right]; split_ifs with h
    --> h : n % 2 = 1  ⊢ 0 = (↑n + 1) * 0
    · simp
    --> h : ¬n % 2 = 1  ⊢ dfac (n + 2) = (↑n + 1) * dfac n
    obtain ⟨k, rfl⟩ : 2 ∣ n := by omega
    --> ⊢ dfac (2 * k + 2) = (↑(2 * k) + 1) * dfac (2 * k)
    simp [dfac, prod_range_succ, mul_comm]
def F1d (d f k : ℕ) : Nice ℝ := bn (fa_pos d f) (fA d f) (fn d f) k
lemma F1d0 (d f x) : F1d d f 0 x = g0 (fa d f) (fA d f) (fn d f) x := rfl
def bG (d f k : ℕ) := basPG (fa d f) (fA d f) (fn d f) k
def mG (d f g : ℕ) : PG := ⟨fa d f + fa d g, fA d f + mx d f g, fn d f + fn d g, mE d f g⟩
lemma bG_ev (d f k x) : (bG d f k).ev x = F1d d f k x := basPG_eq ..
lemma bG_pos (d f k) : 0 < (bG d f k).a := fa_pos d f
lemma mG_ev (d f g x) : (mG d f g).ev x = F1d d f 0 x * F1d d g 0 x := by
  have : (if fc d g = fc d f then 0 else fA d g - fA d f) = fA d g - fA d f := by split_ifs with h <;> simp [fA, h]
  unfold mG mE mx; simp only [this]; exact mulPG_eq (fa_pos d f) (fa_pos d g) ..
def cG (r : ℕ → ℕ → ℕ → ℕ) (d c : ℕ) := mG d (r d c 0) (r d c 1)
lemma cG_pos (r d c) : 0 < (cG r d c).a := add_pos (fa_pos ..) (fa_pos ..)
lemma cG_ev (r : ℕ → ℕ → ℕ → ℕ) {d f g c} (h : same d f g (r d c 0) (r d c 1) = 1) (x) : (cG r d c).ev x = F1d d f 0 x * F1d d g 0 x := by
  rw [cG, mG_ev]; generalize r d c 0 = a at *; generalize r d c 1 = b at *
  --> a b : ℕ;  h : same d f g a b = 1  ⊢ (F1d d a 0) x * (F1d d b 0) x = (F1d d f 0) x * (F1d d g 0) x
  unfold same at h; split_ifs at h with k
  --> k : f = a ∧ g = b ∨ f = b ∧ g = a ∨ fc d g = fc d f ∧ fc d a = fc d f ∧ fc d b = fc d f ∧ fn d a + fn d b = fn d f + fn d g ∧ (fa d a = fa d f ∧ fa d b = fa d g ∨ fa d a = fa d g ∧ fa d b = fa d f)
  --> h : 1 = 1
  rcases k with ⟨rfl, rfl⟩ | ⟨rfl, rfl⟩ | ⟨p, q, r, s, t⟩
  --> ⊢ (F1d d f 0) x * (F1d d g 0) x = (F1d d f 0) x * (F1d d g 0) x
  · rfl
  --> ⊢ (F1d d g 0) x * (F1d d f 0) x = (F1d d f 0) x * (F1d d g 0) x
  · ring
  --> p : fc d g = fc d f;  q : fc d a = fc d f;  r : fc d b = fc d f
  --> s : fn d a + fn d b = fn d f + fn d g
  --> t : fa d a = fa d f ∧ fa d b = fa d g ∨ fa d a = fa d g ∧ fa d b = fa d f
  simp only [F1d0, g0, fA, p, q, r, mul_mul_mul_comm _ (exp _), ← pow_add, s]
  --> ⊢ (x - crd (fc d f)) ^ (fn d f + fn d g) * (rexp (-fa d a * (x - crd (fc d f)) ^ 2) * rexp (-fa d b * (x - crd (fc d f)) ^ 2)) = (x - crd (fc d f)) ^ (fn d f + fn d g) * (rexp (-fa d f * (x - crd (fc d f)) ^ 2) * rexp (-fa d g * (x - crd (fc d f)) ^ 2))
  rcases t with t | t <;> rw [t.1, t.2]; /-> t : fa d a = fa d g ∧ fa d b = fa d f  ⊢ … * (… * rexp (-fa d f * (x - crd (fc d f)) ^ 2)) = (x - crd (fc d f)) ^ (fn d f + fn d g) * (rexp (-fa d f * (x - crd (fc d f)) ^ 2) * rexp (-fa d g * (x - crd (fc d f)) ^ 2)) -/ ring
macro "ovr" : tactic => `(tactic| (simp only [mu_eq]; rfl))
lemma O20_eq (d f k g l) : O20 d f k g l = ip (F1d d f k) (F1d d g l) := by
  trans ovf (bG d f k) (bG d g l)
  --> ⊢ O20 d f k g l = ovf (bG d f k) (bG d g l)
  · unfold O20; ovr
  --> ⊢ ovf (bG d f k) (bG d g l) = (ip (F1d d f k)) (F1d d g l)
  simp only [ovf_eq (bG_pos ..) (bG_pos ..).le, bG_ev, ip_def]
lemma O2_eq (d i k j e l) : O2 d (pid i 0 d) k (pid j e d) l = ip (F1d d (pid i 0 d) k) (F1d d (pid j e d) l) := by
  rw [O2, if_pos, O20_eq]; unfold pid; /-> ⊢ min (pid0 i 0 d) (sz (46 + d) + if 0 = 0 then 0 else sz (49 + d)) ≤ sz (46 + d) ∧ min (pid0 j e d) (sz (46 + d) + if e = 0 then 0 else sz (49 + d)) ≤ sz (46 + d) + sz (49 + d) -/ split_ifs <;> omega
lemma O30_eq (d f k c) : O30 d f k c = ovf (bG d f k) (cG xrep d c) := by unfold O30; ovr
lemma O40_eq (d c e) : O40 d c e = ovf (cG trep d c) (cG vrep d e) := by unfold O40; ovr
lemma O50_eq (d c e k) : O50 d c e k = ovf (cG erep d c) ((cG erep d e).conv (kt k)) := by unfold O50 cE; ovr
lemma horn (G : PG) {u} (l : u < G.n + 1) (x : ℝ) (f : ℕ → ℕ → ℝ) (h : ∀ n v, f n v = if n = 0 then G.E v * ch v u else G.E v * ch v u + x * f (n - 1) (v + 1)) : f (G.n - u) u = G.sh (x ^ ·) u := by
  have k (n v) : f n v = ∑ j ∈ range (n + 1), G.E (v + j) * ch (v + j) u * x ^ j := by
    induction n generalizing v with
    --> ⊢ f 0 v = ∑ j ∈ range (0 + 1), G.E (v + j) * ch (v + j) u * x ^ j
    | zero => rw [h]; /-> ⊢ (if 0 = 0 then G.E v * ch v u else G.E v * ch v u + x * f (0 - 1) (v + 1)) = … -/ simp
    | succ n ih =>
      --> ih : ∀ (v : ℕ), f n v = ∑ j ∈ range (n + 1), G.E (v + j) * ch (v + j) u * x ^ j
      --> ⊢ f (n + 1) v = ∑ j ∈ range (n + 1 + 1), G.E (v + j) * ch (v + j) u * x ^ j
      rw [h, if_neg (by omega), Nat.add_sub_cancel, ih, sum_range_succ' _ (n + 1), add_comm, mul_sum]
      --> ⊢ ∑ i ∈ range (n + 1), x * (G.E (v + 1 + i) * ch (v + 1 + i) u * x ^ i) + G.E v * ch v u = ∑ k ∈ range (n + 1), G.E (v + (k + 1)) * ch (v + (k + 1)) u * x ^ (k + 1) + G.E (v + 0) * ch (v + 0) u * x ^ 0
      exact congrArg₂ _ (sum_congr rfl fun j _ => by rw [add_assoc, add_comm 1 j]; ring) (by simp)
  rw [k, PG.sh, show G.n - u + 1 = G.n + 1 - u by omega]; /-> ⊢ ∑ j ∈ range (G.n + 1 - u), G.E (u + j) * ch (u + j) u * x ^ j = ∑ j ∈ range (G.n + 1 - u), G.E (u + j) * ↑((u + j).choose u) * x ^ j -/ rfl
lemma mu_df (a u) : mu a u = if u % 2 = 1 then 0 else df2 (2 * (u / 2)) * (1 / a) ^ (u / 2) := by
  rw [mu, ← mu_eq]; split_ifs
  --> h✝ : u % 2 = 1  ⊢ 0 = 0
  · rfl
  --> h✝ : ¬u % 2 = 1  ⊢ dfac u * (1 / a / 2) ^ (u / 2) = df2 (2 * (u / 2)) * (1 / a) ^ (u / 2)
  rw [show 2 * (u / 2) = u by omega, df2, div_pow (1 / a)]; /-> ⊢ dfac u * ((1 / a) ^ (u / 2) / 2 ^ (u / 2)) = dfac u / 2 ^ (u / 2) * (1 / a) ^ (u / 2) -/ ring
lemma O42_eq (d c e) : O42 d c e = O40 d c e := by
  unfold O42; split_ifs with h
  swap; /-> h : ¬vpn d e = 0  ⊢ O40 d c e = O40 d c e -/ rfl
  --> h : vpn d e = 0  ⊢ O41 d c e = O40 d c e
  rw [O40_eq]; refine congrArg₂ (· * ·) rfl ?_
  rw [mul_sum]; refine sum_congr rfl fun u l => ?_
  --> u : ℕ;  l : u ∈ range ((cG trep d c).n + 1)  ⊢ (long)
  rw [show (cG vrep d e).n = 0 from h, sum_range_one, mu_df, add_zero, show (cG vrep d e).sh _ 0 = vpE d e 0 by rw [PG.sh, show (cG vrep d e).n = 0 from h]; simp; /-> ⊢ (cG vrep d e).E 0 = vpE d e 0 -/ rfl]
  by_cases p : u % 2 = 1
  --> p : u % 2 = 1  ⊢ (long)
  · simp [p]
  --> p : ¬u % 2 = 1  ⊢ (long)
  have q : 2 * (u / 2) = u := by omega
  have k (x) := horn (cG trep d c) (mem_range.1 l) x (fun n v => thn d c u n v x) fun n v => by rw [thn, tpF, q]; /-> x : ℝ;  n v : ℕ  ⊢ (if n = 0 then tpE d c v * ch v u else tpE d c v * ch v u + x * thn d c u (n - 1) (v + 1) x) = if n = 0 then (cG trep d c).E v * ch v u else (cG trep d c).E v * ch v u + x * thn d c u (n - 1) (v + 1) x -/ rfl
  --> k : ∀ (x : ℝ), thn d c u ((cG trep d c).n - u) u x = (cG trep d c).sh (fun x_1 => x ^ x_1) u
  --> ⊢ (long)
  rw [if_neg p, if_neg p, q, ← k, show (cG trep d c).n = tpn d c from rfl, show (cG trep d c).a = tpa d c from rfl, show (cG trep d c).c = tpC d c from rfl, show (cG vrep d e).a = vpa d e from rfl, show (cG vrep d e).c = vpC d e from rfl]
  --> ⊢ (vpE d e 0 * if u = 0 then thn d c u (tpn d c - u) u (vpa d e * (1 / (tpa d c + vpa d e)) * (vpC d e - tpC d c)) else thn d c u (tpn d c - u) u (vpa d e * (1 / (tpa d c + vpa d e)) * (vpC d e - tpC d c)) * (df2 u * (1 / (tpa d c + vpa d e)) ^ (u / 2))) = thn d c u (tpn d c - u) u (vpa d e * (1 / (tpa d c + vpa d e)) * (vpC d e - tpC d c)) * (vpE d e 0 * (df2 u * (1 / (tpa d c + vpa d e)) ^ (u / 2)))
  split_ifs with z
  --> z : u = 0  ⊢ vpE d e 0 * … = …
  · simp [z, df2, dfac]; /-> ⊢ vpE d e 0 * thn d c 0 (tpn d c) 0 (vpa d e * (tpa d c + vpa d e)⁻¹ * (vpC d e - tpC d c)) = thn d c 0 (tpn d c) 0 (vpa d e * (tpa d c + vpa d e)⁻¹ * (vpC d e - tpC d c)) * vpE d e 0 -/ ring
  --> z : ¬u = 0  ⊢ vpE d e 0 * (… * …) = …
  · ring
lemma O51_eq (d c e k) : O51 d c e k = O50 d c e k := by
  rw [O50_eq]
  --> ⊢ O51 d c e k = ovf (cG erep d c) ((cG erep d e).conv (kt k))
  refine congrArg₂ (· * ·) rfl (sum_congr rfl fun u l => congrArg₂ (· * ·) ?_ (sum_congr rfl fun v m => ?_))
  --> u : ℕ;  l : u ∈ range ((cG erep d c).n + 1)
  --> ⊢ ehn d c u (epn d c - u) u (ca d e k * (1 / (epa d c + ca d e k)) * (epC d e - epC d c)) = (cG erep d c).sh (fun x => (((cG erep d e).conv (kt k)).a * (1 / ((cG erep d c).a + ((cG erep d e).conv (kt k)).a)) * (((cG erep d e).conv (kt k)).c - (cG erep d c).c)) ^ x) u
  · exact horn (cG erep d c) (mem_range.1 l) _ (fun n v => ehn d c u n v _) fun n v => by rw [ehn]; /-> n v : ℕ  ⊢ (if n = 0 then epF d c v u else epF d c v u + … * (epC d e - epC d c) * ehn d c u (n - 1) (v + 1) (ca d e k * (1 / (epa d c + ca d e k)) * (epC d e - epC d c))) = if n = 0 then (cG erep d c).E v * ch v u else (cG erep d c).E v * ch v u + … * … * ehn d c u (n - 1) (v + 1) (ca d e k * (1 / (epa d c + ca d e k)) * (epC d e - epC d c)) -/ rfl
  --> u : ℕ;  l : u ∈ range ((cG erep d c).n + 1);  v : ℕ
  --> m : v ∈ range (((cG erep d e).conv (kt k)).n + 1)  ⊢ (long)
  have q (x) := horn ((cG erep d e).conv (kt k)) (mem_range.1 m) x (fun n w => chn d e k v n w x) fun n v => by rw [chn]; unfold cF cE; /-> m : v✝ ∈ range (((cG erep d e).conv (kt k)).n + 1);  x : ℝ;  n : ℕ  ⊢ (long) -/ ovr
  --> q : ∀ (x : ℝ), chn d e k v (((cG erep d e).conv (kt k)).n - v) v x = ((cG erep d e).conv (kt k)).sh (fun x_1 => x ^ x_1) v
  --> ⊢ (long)
  rw [mu_df, ← q, mul_ite, mul_zero]; rfl
def Pr (i e k : ℕ) : C := ∑ a ∈ range (1 + 2 * k), sep (F1d 0 (pid i e 0) (kd k a 0)) (F1d 1 (pid i e 1) (kd k a 1)) (F1d 2 (pid i e 2) (kd k a 2))
lemma Pr0 (i e) : Pr i e 0 = sep (F1d 0 (pid i e 0) 0) (F1d 1 (pid i e 1) 0) (F1d 2 (pid i e 2) 0) := by simp [Pr, kd]
lemma Pr_T (i) : IsT (Pr i 0 0) (Pr i 0 1) := by
  simp [Pr, kd, sum_range_succ]; /-> ⊢ IsT (sep (F1d 0 (pid i 0 0) 0) (F1d 1 (pid i 0 1) 0) (F1d 2 (pid i 0 2) 0)) (sep (F1d 0 (pid i 0 0) 1) (F1d 1 (pid i 0 1) 0) (F1d 2 (pid i 0 2) 0) + sep (F1d 0 (pid i 0 0) 0) (F1d 1 (pid i 0 1) 1) (F1d 2 (pid i 0 2) 0) + sep (F1d 0 (pid i 0 0) 0) (F1d 1 (pid i 0 1) 0) (F1d 2 (pid i 0 2) 1)) -/ exact sep_T (bn_T ..) (bn_T ..) (bn_T ..)
lemma G0_eq (i k j e l) : G0 i k j e l = ip (Pr i 0 k) (Pr j e l) := by
  simp only [G0, Pr, map_sum, LinearMap.sum_apply, ip_sep, O2_eq]
lemma sn_pow (n) : sn n = (-1) ^ n := by simp [sn, neg_one_pow_eq_ite, Nat.even_iff]
lemma bn_neg {a : ℝ} (h : 0 < a) (A n k x) : bn h A n k (-x) = sn n * bn h (-A) n k x := by
  have e (n) : g0 a A n (-x) = sn n * g0 a (-A) n x := by
    rw [g0, g0, show -x - A = -(x - -A) by ring, neg_sq, neg_pow, sn_pow, mul_assoc]
  unfold bn; split_ifs
  --> h✝ : k = 0  ⊢ (gn h A n) (-x) = sn n * (gn h (-A) n) x
  · apply e
  --> h✝ : ¬k = 0
  --> ⊢ ((a * (2 * ↑n + 1)) • gn h A n - (↑n * ↑(n - 1) / 2) • gn h A (n - 1 - 1) - (2 * a * a) • gn h A (n + 2)) (-x) = sn n * ((a * (2 * ↑n + 1)) • gn h (-A) n - (↑n * ↑(n - 1) / 2) • gn h (-A) (n - 1 - 1) - (2 * a * a) • gn h (-A) (n + 2)) x
  rcases n with _ | _ | n <;> simp [gn, e, sn_add, show sn 2 = 1 from rfl, show sn 3 = -1 from rfl] <;> ring
lemma sum2 {V : Type} [AddCommMonoid V] (n) (f : ℕ → V) : ∑ k ∈ range (2 * n), f k = ∑ e ∈ range 2, ∑ k ∈ range n, f (2 * k + e) := by
  rw [sum_comm]
  --> ⊢ ∑ k ∈ range (2 * n), f k = ∑ y ∈ range n, ∑ x ∈ range 2, f (2 * y + x)
  induction n with
  --> ⊢ ∑ k ∈ range (2 * 0), f k = ∑ y ∈ range 0, ∑ x ∈ range 2, f (2 * y + x)
  | zero => simp
  --> ih : ∑ k ∈ range (2 * n), f k = ∑ y ∈ range n, ∑ x ∈ range 2, f (2 * y + x)
  --> ⊢ ∑ k ∈ range (2 * (n + 1)), f k = ∑ y ∈ range (n + 1), ∑ x ∈ range 2, f (2 * y + x)
  | succ n ih => rw [Nat.mul_succ, sum_range_add, ih, sum_range_succ _ n]
lemma dm2 (k : ℕ) {e} (h : e < 2) : (2 * k + e) / 2 = k ∧ (2 * k + e) % 2 = e := by omega
lemma sr2 {V : Type} [AddCommMonoid V] (f : ℕ → V) : ∑ k ∈ range 2, f k = f 0 + f 1 := by simp [sum_range_succ]
lemma sc {V : Type} [AddCommMonoid V] {n} {f g : ℕ → V} (h : ∀ i < n, f i = g i) : ∑ k ∈ range n, f k = ∑ k ∈ range n, g k :=
  sum_congr rfl fun i k => h i (mem_range.1 k)
def mi (e : ℕ) (f : C) : C := if e = 0 then f else mir f
def WW : C := ∑ k ∈ range (2 * nV), vs k • Pr (v0 + k / 2) (k % 2) 0
def sp (t i : ℕ) : C := so t (Pr i 0 0)
def eta (i : ℕ) : C := tau • Pr i 0 1 + mul WW (Pr i 0 0) + da • Pr i 0 0
lemma tri (n) (f : ℕ → ℕ → ℝ) (h : ∀ i j, f i j = f j i) : ∑ k ∈ range n, ∑ l ∈ range (k + 1), (2 - dl k l) * f k l = ∑ k ∈ range n, ∑ l ∈ range n, f k l := by
  induction n with
  | zero => simp
  | succ n ih =>
    rw [sum_range_succ, ih, sum_range_succ, sc (f := fun l => (2 - dl n l) * f n l) (g := fun l => f n l + f l n) fun l k => by simp [dl, k.ne', h l, two_mul]]
    simp only [sum_range_succ, sum_add_distrib, dl, if_true]; ring
variable (F : FS)
include F
lemma Pr_mir {i} (h : i < NP) (k) : mir (Pr i 0 k) = sgn i 1 • Pr i 1 k := by
  have a (d) (l : d < 2) (k x) : F1d d (pid i 0 d) k (-x) = sn (fn d (pid i 0 d)) * F1d d (pid i 1 d) k x := by
    obtain ⟨p, q, r⟩ := F.a_mir i h d (by omega)
    --> p : fa d (pid i 1 d) = fa d (pid i 0 d);  q : fn d (pid i 1 d) = fn d (pid i 0 d)
    --> r : if d = 2 then fc d (pid i 1 d) = fc d (pid i 0 d) else fc d (pid i 1 d) + fc d (pid i 0 d) = 2000000
    rw [if_neg l.ne] at r; rify at r
    --> r : ↑(fc d (pid i 1 d)) + ↑(fc d (pid i 0 d)) = 2000000
    have : fA d (pid i 1 d) = -fA d (pid i 0 d) := by unfold fA crd; /-> ⊢ (↑(fc d (pid i 1 d)) - 1000000) / 10000 = -((↑(fc d (pid i 0 d)) - 1000000) / 10000) -/ linarith
    simp only [F1d, p, q, this, bn_neg]
  have b (k) : F1d 2 (pid i 1 2) k = F1d 2 (pid i 0 2) k := by
    have := F.a_mir i h 2 (by omega)
    --> this : fa 2 (pid i 1 2) = fa 2 (pid i 0 2) ∧ fn 2 (pid i 1 2) = fn 2 (pid i 0 2) ∧ if 2 = 2 then fc 2 (pid i 1 2) = fc 2 (pid i 0 2) else fc 2 (pid i 1 2) + fc 2 (pid i 0 2) = 2000000
    rw [if_pos rfl] at this; /-> this : fa 2 (pid i 1 2) = fa 2 (pid i 0 2) ∧ fn 2 (pid i 1 2) = fn 2 (pid i 0 2) ∧ fc 2 (pid i 1 2) = fc 2 (pid i 0 2) -/ simp only [F1d, fA, this]
  simp only [Pr, map_sum, smul_sum]; refine sc fun _ _ => ?_
  --> x✝ : x✝¹ < 1 + 2 * k
  --> ⊢ mir (sep (F1d 0 (pid i 0 0) (kd k x✝¹ 0)) (F1d 1 (pid i 0 1) (kd k x✝¹ 1)) (F1d 2 (pid i 0 2) (kd k x✝¹ 2))) = sgn i 1 • sep (F1d 0 (pid i 1 0) (kd k x✝¹ 0)) (F1d 1 (pid i 1 1) (kd k x✝¹ 1)) (F1d 2 (pid i 1 2) (kd k x✝¹ 2))
  ext; simp [a, b, sgn, pm_eq]; /-> x✝¹ : x✝² < 1 + 2 * k;  x✝ : Space  ⊢ sn (fn 0 (pid i 0 0)) * (F1d 0 (pid i 1 0) (kd k x✝² 0)) (x✝.ofLp 0) * (sn (fn 1 (pid i 0 1)) * (F1d 1 (pid i 1 1) (kd k x✝² 1)) (x✝.ofLp 1)) * (F1d 2 (pid i 0 2) (kd k x✝² 2)) (x✝.ofLp 2) = sn (fn 0 (pid i 0 0)) * sn (fn 1 (pid i 0 1)) * ((F1d 0 (pid i 1 0) (kd k x✝² 0)) (x✝.ofLp 0) * (F1d 1 (pid i 1 1) (kd k x✝² 1)) (x✝.ofLp 1) * (F1d 2 (pid i 0 2) (kd k x✝² 2)) (x✝.ofLp 2)) -/ ring
lemma Pr_mi {i e} (h : i < NP) (l : e < 2) : mi e (Pr i 0 0) = sgn i e • Pr i e 0 := by
  interval_cases e
  --> l : 0 < 2  ⊢ mi 0 (Pr i 0 0) = sgn i 0 • Pr i 0 0
  · simp [mi, sgn]
  --> l : 1 < 2  ⊢ mi 1 (Pr i 0 0) = sgn i 1 • Pr i 1 0
  · exact Pr_mir F h 0
lemma WW_eq : WW = so 0 (∑ k ∈ range nV, vc k • Pr (v0 + k) 0 0) := by
  rw [WW, sum2, sum_comm, map_sum]; refine sc fun k h => ?_
  --> k : ℕ;  h : k < nV
  --> ⊢ ∑ x ∈ range 2, vs (2 * k + x) • Pr (v0 + (2 * k + x) / 2) ((2 * k + x) % 2) 0 = (so 0) (vc k • Pr (v0 + k) 0 0)
  rw [map_smul, so_def, Pr_mir F (by have := F.a_sz; /-> this : np ≤ ne ∧ ne ≤ nt ∧ nt ≤ NP ∧ v0 + nV + nL ≤ NP ∧ 9 ≤ M  ⊢ v0 + k < NP -/ omega)]
  --> ⊢ … = vc k • (Pr (v0 + k) 0 0 + sn 0 • sgn (v0 + k) 1 • Pr (v0 + k) 1 0)
  simp [sr2, vs, dm2, show sgn (v0 + k) 0 = 1 from rfl, smul_smul]
lemma WW_mir : mir WW = WW := by rw [WW_eq F, mir_so, sn0, one_smul]
lemma mir_mul (f) : mir (mul WW f) = mul WW (mir f) := congrArg (mul · (mir f)) (WW_mir F)
lemma Gr_eq {j} (h : j < NP) (t i k l) : Gr t i k j l = ip (so t (Pr i 0 k)) (so t (Pr j 0 l)) := by
  simp only [Gr, ip_so, Pr_mir F h, G0_eq, map_smul, smul_eq_mul, pm_eq]
lemma tN {i} (h : i < nt) : i < NP := h.trans_le F.a_sz.2.2.1
lemma eT {i} (h : i < ne) : i < nt := h.trans_le F.a_sz.2.1
lemma pE {i} (h : i < np) : i < ne := h.trans_le F.a_sz.1
lemma GV_eq {i j} (a : i < nt) (b : j < nt) (t k) : GV t i k j = ip (so t (Pr i 0 k)) (so t (mul WW (Pr j 0 0))) := by
  have v (e) (he : e < 2) : V0 i k j e = ip (Pr i 0 k) (mul WW (Pr j e 0)) := by
    simp only [V0, WW, map_sum, LinearMap.sum_apply]; refine sc fun l hl => ?_
    --> l : ℕ;  hl : l < 2 * nV
    --> ⊢ vs l * ∑ a ∈ range (1 + 2 * k), O3 0 (pid i 0 0) (kd k a 0) (pid j e 0) l * O3 1 (pid i 0 1) (kd k a 1) (pid j e 1) l * O3 2 (pid i 0 2) (kd k a 2) (pid j e 2) l = (ip (Pr i 0 k)) ((mul (vs l • Pr (v0 + l / 2) (l % 2) 0)) (Pr j e 0))
    have o (d) (hd : d < 3) (k) : O3 d (pid i 0 d) k (pid j e d) l = ip (F1d d (pid i 0 d) k) (mul (F1d d (vid l d) 0) (F1d d (pid j e d) 0)) := by
      rw [O3, if_pos ⟨(F.a_idr i a e he d hd).1, (F.a_idr j b e he d hd).2⟩, O30_eq, ovf_eq (bG_pos ..) (cG_pos ..).le]
      --> ⊢ ∫ (x : ℝ), (bG d (pid i 0 d) k).ev x * (cG xrep d (xpc d (pid j e d) (vid l d))).ev x = …
      simp only [bG_ev, cG_ev xrep (F.a_xok j b e he l hl d hd), ip_def, mul_ap, mul_comm]
    rw [Pr0, Pr0]; /-> ⊢ … = (ip (Pr i 0 k)) ((mul (vs l • sep (F1d 0 (pid (v0 + l / 2) (l % 2) 0) 0) (F1d 1 (pid (v0 + l / 2) (l % 2) 1) 0) (F1d 2 (pid (v0 + l / 2) (l % 2) 2) 0))) (sep (F1d 0 (pid j e 0) 0) (F1d 1 (pid j e 1) 0) (F1d 2 (pid j e 2) 0))) -/ simp [o, mul_sep, Pr, ip_sep, vid]
  simp only [GV, ip_so, mir_mul F, Pr_mir F (tN F b), v 0 two_pos, v 1 one_lt_two, map_smul, smul_eq_mul, pm_eq]
lemma W2_eq {i j} (a : i < nt) (b : j < nt) (c : pid j 0 1 ≤ pid i 0 1) (t) : W2 t i j = ip (so t (mul WW (Pr i 0 0))) (so t (mul WW (Pr j 0 0))) := by
  have v (e) (he : e < 2) : W0 i j e = ip (mul WW (Pr i 0 0)) (mul WW (Pr j e 0)) := by
    have w : WW = ∑ k ∈ range nV, vc k • ∑ f ∈ range 2, sep (F1d 0 (vid (2 * k + f) 0) 0) (F1d 1 (vid (2 * k + f) 1) 0) (F1d 2 (vid (2 * k + 0) 2) 0) := by
      rw [WW, sum2, sum_comm]; simp only [smul_sum]; refine sc fun k x => sc fun f y => ?_
      --> k : ℕ;  x : k < nV;  f : ℕ;  y : f < 2
      --> ⊢ vs (2 * k + f) • Pr (v0 + (2 * k + f) / 2) ((2 * k + f) % 2) 0 = vc k • …
      rw [← (F.a_vu k x f y).2]; /-> ⊢ … = vc k • sep (F1d 0 (vid (2 * k + f) 0) 0) (F1d 1 (vid (2 * k + f) 1) 0) (F1d 2 (vid (2 * k + f) 2) 0) -/ simp only [vs, vid, Pr0, dm2 k y, (F.a_vu k x f y).1, mul_one]
    simp only [W0, if_pos c, W1, w, LinearMap.map_sum₂ mul (range nV), LinearMap.map_smul₂ mul]
    rw [bil_sum, ← tri _ _ fun k l => by simp only [ip_def, mul_ap]; /-> k l : ℕ  ⊢ (long) -/ ac_rfl]
    refine sc fun k hk => sc fun l hl => ?_
    --> k : ℕ;  hk : k < nV;  l : ℕ;  hl : l < k + 1  ⊢ (long)
    have o (d f g) (hd : d < 3) (x : f < 2) (y : g < 2) : O40 d (tpc d (pid i 0 d) (pid j e d)) (vq (2 * k + f) (2 * l + g) d) = ip (mul (F1d d (vid (2 * k + f) d) 0) (F1d d (pid i 0 d) 0)) (mul (F1d d (vid (2 * l + g) d) 0) (F1d d (pid j e d) 0)) := by
      rw [O40_eq, ovf_eq (cG_pos ..) (cG_pos ..).le]
      --> ⊢ ∫ (x : ℝ), (cG trep d (tpc d (pid i 0 d) (pid j e d))).ev x * (cG vrep d (vq (2 * k + f) (2 * l + g) d)).ev x = …
      simp only [vq, cG_ev trep (F.a_tok i a j b e (by rwa [if_neg c.not_gt]) d hd), cG_ev vrep (F.a_vok (2 * k + f) (by omega) (2 * l + g) (by omega) d hd), ip_def, mul_ap]; /-> ⊢ ∫ (x : ℝ), (F1d d (pid i 0 d) 0) x * (F1d d (pid j e d) 0) x * ((F1d d (vid (2 * k + f) d) 0) x * (F1d d (vid (2 * l + g) d) 0) x) = ∫ (x : ℝ), (F1d d (vid (2 * k + f) d) 0) x * (F1d d (pid i 0 d) 0) x * ((F1d d (vid (2 * l + g) d) 0) x * (F1d d (pid j e d) 0) x) -/ ac_rfl
    simp only [Pr0, Wxy, O4x, O4y, O4z, O42_eq, o, Nat.reduceLT, sr2, map_add, LinearMap.add_apply, mul_sep, ip_sep, vu, kr_eq]; ring
  simp only [W2, ip_so, mir_mul F, Pr_mir F (tN F b), v 0 two_pos, v 1 one_lt_two, map_smul, smul_eq_mul, pm_eq]
lemma S_eq {j} (b : j < nt) (t i) : S t i j = ip (sp t i) (sp t j) := Gr_eq F (tN F b) ..
lemma h1_eq {i j} (a : i < nt) (b : j < nt) (t) : h1 t i j = ip (so t (eta i)) (sp t j) := by
  rw [h1, GV_eq F b a, ip_comm]; /-> ⊢ tau * Gr t i 1 j 0 + (ip ((so t) ((mul WW) (Pr i 0 0)))) ((so t) (Pr j 0 0)) + da * S t i j = (ip ((so t) (eta i))) (sp t j) -/ simp [eta, S_eq F b, Gr_eq F (tN F b), sp]
lemma h2_eq {i j} (a : i < nt) (b : j < nt) (t) : h2 t i j = ip (so t (eta i)) (so t (eta j)) := by
  have : (if pid j 0 1 ≤ pid i 0 1 then W2 t i j else W2 t j i) = ip (so t (mul WW (Pr i 0 0))) (so t (mul WW (Pr j 0 0))) := by
    split_ifs with c
    --> c : pid j 0 1 ≤ pid i 0 1
    --> ⊢ W2 t i j = (ip ((so t) ((mul WW) (Pr i 0 0)))) ((so t) ((mul WW) (Pr j 0 0)))
    · exact W2_eq F a b c t
    --> c : ¬pid j 0 1 ≤ pid i 0 1
    --> ⊢ W2 t j i = (ip ((so t) ((mul WW) (Pr i 0 0)))) ((so t) ((mul WW) (Pr j 0 0)))
    · rw [W2_eq F b a (by omega), ip_comm]
  rw [h2, this, h1_eq F b a, GV_eq F b a, ip_comm (so t (eta j)), ip_comm (so t (Pr j 0 1))]
  --> ⊢ tau * (tau * Gr t i 1 j 1 + GV t i 1 j + (ip ((so t) ((mul WW) (Pr i 0 0)))) ((so t) (Pr j 0 1))) + (ip ((so t) ((mul WW) (Pr i 0 0)))) ((so t) ((mul WW) (Pr j 0 0))) + da * (h1 t i j + (ip (sp t i)) ((so t) (eta j)) - da * S t i j) = …
  simp [eta, S_eq F b, Gr_eq F (tN F b), sp, h1_eq F a b, GV_eq F a b]; ring
end P
end

noncomputable section
open MeasureTheory Finset Real Numerics
namespace P
set_option maxHeartbeats 400000
lemma va_pos (k) : 0 < va k := fa_pos ..
lemma ra_pos (q k) : 0 < ra q k := by unfold ra; /-> ⊢ 0 < if q = 0 then va k else if q = 1 then va (nO + k) else pos (ra0 q k) -/ split_ifs <;> exact pos_pos _
def rad (q : ℕ) (s : ℝ) : ℝ := r0 q + ∑ k ∈ range (rn q), rc q k * exp (-ra q k * s)
lemma rlo_le (q) {s h t : ℝ} (a : |t - s| ≤ h) : rlo q s h ≤ rad q t := by
  have k (k) : rterm (rc q k) (ra q k) s h - (t - s) * (rc q k * exp (-ra q k * s) * ra q k) ≤ rc q k * exp (-ra q k * t) := by
    have p := ra_pos q k
    --> p : 0 < ra q k
    refine le_of_eq_of_le ?_ ((term_lo (rc q k) (-ra q k * s) (y := -(ra q k * (t - s))) (Y := ra q k * h) (by rw [abs_neg, abs_mul, abs_of_pos p]; gcongr) le_rfl le_rfl).trans_eq ?_)
    --> ⊢ … = (rc q k * rexp (-ra q k * s) * if 0 < rc q k then 1 - 0 else rexp (ra q k * h) - ra q k * h) + rc q k * rexp (-ra q k * s) * -(ra q k * (t - s))
    · rw [rterm, sub_zero]; /-> ⊢ (rc q k * rexp (-ra q k * s) * if 0 < rc q k then 1 else rexp (ra q k * h) - ra q k * h) - … = (rc q k * rexp (-ra q k * s) * if 0 < rc q k then 1 else rexp (ra q k * h) - ra q k * h) + … -/ ring
    --> ⊢ rc q k * rexp (-ra q k * s + (-(ra q k * (t - s)) - 0)) = rc q k * rexp (-ra q k * t)
    · congr 2; /-> ⊢ -ra q k * s + (-(ra q k * (t - s)) - 0) = -ra q k * t -/ ring
  have := sum_le_sum (s := range (rn q)) fun i _ => k i
  --> this : ∑ i ∈ range (rn q), (rterm (rc q i) (ra q i) s h - (t - s) * (rc q i * rexp (-ra q i * s) * ra q i)) ≤ ∑ i ∈ range (rn q), rc q i * rexp (-ra q i * t)
  rw [sum_sub_distrib, ← mul_sum] at this
  --> this : ∑ x ∈ range (rn q), rterm (rc q x) (ra q x) s h - (t - s) * ∑ i ∈ range (rn q), rc q i * rexp (-ra q i * s) * ra q i ≤ …
  rw [rlo, rad, add_sub_assoc]; gcongr _ + ?_
  --> ⊢ ∑ k ∈ range (rn q), rterm (rc q k) (ra q k) s h - h * |∑ k ∈ range (rn q), rc q k * rexp (-ra q k * s) * ra q k| ≤ ∑ k ∈ range (rn q), rc q k * rexp (-ra q k * t)
  refine this.trans' (sub_le_sub_left ((le_abs_self _).trans ?_) _)
  --> ⊢ |(t - s) * ∑ i ∈ range (rn q), rc q i * rexp (-ra q i * s) * ra q i| ≤ …
  rw [abs_mul]; /-> ⊢ |t - s| * |…| ≤ … -/ gcongr
def rG (q : ℕ) (r : ℝ) : Prop := 0 < rad q (r ^ 2) ∧ (0 < r →
  1 ≤ if q = 2 then rad q (r ^ 2) * (1 / r + rad 3 (r ^ 2)) else rad q (r ^ 2) * r + (if q = 0 then epsO else epsH) / r)
def BF (q : ℕ) (x y z : ℝ) : ℝ := b0 q + ∑ k ∈ range nB, bc q k * exp (-va (k / 2) * ((x - bx k 0) ^ 2 + (y - bx k 1) ^ 2 + (z - bx k 2) ^ 2))
lemma cei_le {a b : ℝ} (h : cei a + cei b < 16000000) : a + b < 0 := by
  have k (x) (h : cei x < 16000000) : x * 1024 + 8000000.123 < cei x := by
    simp only [cei] at h ⊢; split_ifs at h ⊢ with p; /-> p : x * 1024 + 8000000.123 < ↑(rnd (x * 1024 + 8000000.123) 0 8388608 + 1) ∧ 0 < x * 1024 + 8000000.123;  h : rnd (x * 1024 + 8000000.123) 0 8388608 + 1 < 16000000  ⊢ x * 1024 + 8000000.123 < ↑(rnd (x * 1024 + 8000000.123) 0 8388608 + 1) -/ exacts [p.1, by omega]
  have := k a (by omega); have := k b (by omega)
  --> this✝ : a * 1024 + 8000000.123 < ↑(cei a);  this : b * 1024 + 8000000.123 < ↑(cei b)
  rify at h; /-> h : ↑(cei a) + ↑(cei b) < 16000000 -/ linarith
lemma blo_le (F : FS) (q) {h x y z u v w : ℝ} (hu : |u - x| ≤ h) (hv : |v - y| ≤ h) (hw : |w - z| ≤ h) : blo q h x y z ≤ BF q u v w := by
  let cs (k) := bcase (va (k / 2)) (br q k) h (x - bx k 0) (y - bx k 1) (z - bx k 2)
  let sl (k) := bsl (cs k) (bc q k) (va (k / 2)) (x - bx k 0) (y - bx k 1) (z - bx k 2)
  let gr (d w) := ∑ k ∈ range nB, if cs k = 2 then 2 * va (k / 2) * sl k * (w - bx k d) else 0
  have e : blo q h x y z = b0 q + ∑ k ∈ range nB, bcn (cs k) (bc q k) (va (k / 2)) (br q k) h (x - bx k 0) (y - bx k 1) (z - bx k 2) - h * (|gr 0 x| + |gr 1 y| + |gr 2 z|) := by
    delta blo; extract_lets xi c0 c1 s1 a1 g1 cn
    --> xi : ℕ → ℕ → ℕ;  c0 c1 : ℕ → ℕ;  s1 : ℕ → ℝ;  a1 : ℕ → ℕ;  g1 : ℕ → ℝ → ℝ;  cn : ℕ → ℝ
    --> ⊢ (b0 q + ∑ g ∈ range nG, if a1 g = 0 then bg q g else ∑ k ∈ range 20, cn (20 * g + k)) - h * (|g1 0 x| + |g1 1 y| + |g1 2 z|) = …
    have e : c1 = cs := funext fun k => by
      --> k : ℕ  ⊢ c1 k = cs k
      refine ite_eq_iff'.2 ⟨fun p => ?_, fun _ => rfl⟩
      --> p : xi 1 0 + bi q k 1 0 < 16000000 ∨ xi 1 1 + bi q k 1 1 < 16000000 ∨ xi 0 0 + bi q k 0 0 < 16000000 ∨ xi 0 1 + bi q k 0 1 < 16000000 ∨ xi 2 0 + bi q k 2 0 < 16000000 ∨ xi 2 1 + bi q k 2 1 < 16000000
      --> ⊢ 0 = cs k
      have l {s d} (p : xi d s + bi q k d s < 16000000) : h + br q k < |(if d = 0 then x else if d = 1 then y else z) - bx k d| := by
        simp only [xi, bi, pm_eq] at p
        --> p : cei (h + sn s * if d = 0 then x else if d = 1 then y else z) + cei (br q k - sn s * bx k d) < 16000000
        generalize (if d = 0 then x else if d = 1 then y else z) = w at p ⊢; generalize bx k d = b at p ⊢
        --> hw : |w✝ - z| ≤ h;  b : ℝ;  p : cei (h + sn s * w) + cei (br q k - sn s * b) < 16000000
        --> ⊢ h + br q k < |w - b|
        have p := cei_le p
        --> p : h + sn s * w + (br q k - sn s * b) < 0
        rcases sn_c s with e | e <;> rw [e] at p <;> linarith [le_abs_self (w - b), neg_le_abs (w - b)]
      refine (if_pos ?_).symm
      --> ⊢ h + br q k < |y - bx k 1| ∨ h + br q k < |x - bx k 0| ∨ h + br q k < |z - bx k 2|
      rcases p with p | p | p | p | p | p; /-> p : xi 1 0 + bi q k 1 0 < 16000000 -/ all_goals have p := l p; simp only [Nat.reduceEqDiff, if_true, if_false] at p; simp only [p, true_or, or_true]
    clear_value c1; subst e
    have G (f t : ℕ → ℝ) (h : ∀ k, cs k = 0 → f k = t k) : ∑ k ∈ range nB, f k = ∑ g ∈ range nG, if a1 g = 0 then ∑ k ∈ range 20, t (20 * g + k) else ∑ k ∈ range 20, f (20 * g + k) := by
      rw [F.a_nG]
      --> ⊢ ∑ k ∈ range (20 * nG), f k = …
      induction nG with
      --> ⊢ ∑ k ∈ range (20 * 0), f k = ∑ g ∈ range 0, …
      | zero => simp only [Nat.mul_zero, sum_range_zero]
      | succ n ih =>
        --> n : ℕ
        --> ih : ∑ k ∈ range (20 * n), f k = ∑ g ∈ range n, if a1 g = 0 then ∑ k ∈ range 20, t (20 * g + k) else ∑ k ∈ range 20, f (20 * g + k)
        --> ⊢ ∑ k ∈ range (20 * (n + 1)), f k = ∑ g ∈ range (n + 1), …
        rw [Nat.mul_succ, sum_range_add, ih, sum_range_succ _ n, add_right_inj]
        --> ⊢ ∑ x ∈ range 20, f (20 * n + x) = if a1 n = 0 then ∑ k ∈ range 20, t (20 * n + k) else ∑ k ∈ range 20, f (20 * n + k)
        by_cases p : a1 n = 0
        --> p : a1 n = 0
        · rw [if_pos p]; simp only [a1, sum_eq_zero_iff] at p; /-> p : ∀ i ∈ range 20, cs (20 * n + i) = 0  ⊢ ∑ x ∈ range 20, f (20 * n + x) = ∑ k ∈ range 20, t (20 * n + k) -/ exact sum_congr rfl fun k l => h (20 * n + k) (p k l)
        --> p : ¬a1 n = 0
        · rw [if_neg p]
    have e (d w) : gr d w = g1 d w := (G _ (fun _ => 0) fun k h => by simp [h]).trans (by simp only [sum_const_zero]; /-> hw : |w✝ - z| ≤ h;  d : ℕ  ⊢ (∑ x ∈ range nG, if a1 x = 0 then 0 else ∑ k ∈ range 20, if cs (20 * x + k) = 2 then 2 * va ((20 * x + k) / 2) * sl (20 * x + k) * (w - bx (20 * x + k) d) else 0) = g1 d w -/ rfl)
    rw [e, e, e, G (fun k => bcn (cs k) (bc q k) (va (k / 2)) (br q k) h (x - bx k 0) (y - bx k 1) (z - bx k 2)) (bt q) fun k h => if_pos h]; /-> ⊢ … = (b0 q + ∑ g ∈ range nG, if a1 g = 0 then ∑ k ∈ range 20, bt q (20 * g + k) else ∑ k ∈ range 20, bcn (cs (20 * g + k)) (bc q (20 * g + k)) (va ((20 * g + k) / 2)) (br q (20 * g + k)) h (x - bx (20 * g + k) 0) (y - bx (20 * g + k) 1) (z - bx (20 * g + k) 2)) - h * (|g1 0 x| + |g1 1 y| + |g1 2 z|) -/ rfl
  rw [e]
  --> ⊢ b0 q + ∑ k ∈ range nB, bcn (cs k) (bc q k) (va (k / 2)) (br q k) h (x - bx k 0) (y - bx k 1) (z - bx k 2) - h * (|gr 0 x| + |gr 1 y| + |gr 2 z|) ≤ BF q u v w
  have := sum_le_sum (s := range nB) fun k _ => box_lo (bc q k) (x - bx k 0) (y - bx k 1) (z - bx k 2) (r := br q k) (va_pos (k / 2)).le (sqrt_nonneg _) hu hv hw
  simp only [sub_add_sub_cancel', sum_sub_distrib] at this
  have d := (le_abs_self _).trans (dot_le hu hv hw (gr 0 x) (gr 1 y) (gr 2 z))
  --> d : (u - x) * gr 0 x + (v - y) * gr 1 y + (w - z) * gr 2 z ≤ h * (|gr 0 x| + |gr 1 y| + |gr 2 z|)
  refine (add_sub_assoc _ _ _).trans_le (add_le_add le_rfl (this.trans' (sub_le_sub_left (le_of_eq_of_le ?_ d) _)))
  --> ⊢ ∑ x_1 ∈ range nB, 2 * va (x_1 / 2) * bsl (bcase (va (x_1 / 2)) (br q x_1) h (x - bx x_1 0) (y - bx x_1 1) (z - bx x_1 2)) (bc q x_1) (va (x_1 / 2)) (x - bx x_1 0) (y - bx x_1 1) (z - bx x_1 2) * ((u - x) * (x - bx x_1 0) + (v - y) * (y - bx x_1 1) + (w - z) * (z - bx x_1 2)) = (u - x) * gr 0 x + (v - y) * gr 1 y + (w - z) * gr 2 z
  simp only [gr, mul_sum, ← sum_add_distrib]; refine sc fun k _ => ?_
  --> k : ℕ;  x✝ : k < nB  ⊢ (long)
  change _ * sl k * _ = _
  --> ⊢ 2 * va (k / 2) * sl k * ((u - x) * (x - bx k 0) + (v - y) * (y - bx k 1) + (w - z) * (z - bx k 2)) = (((u - x) * if cs k = 2 then 2 * va (k / 2) * sl k * (x - bx k 0) else 0) + (v - y) * if cs k = 2 then 2 * va (k / 2) * sl k * (y - bx k 1) else 0) + (w - z) * if cs k = 2 then 2 * va (k / 2) * sl k * (z - bx k 2) else 0
  split_ifs with c
  --> c : cs k = 2
  --> ⊢ … = (u - x) * (2 * va (k / 2) * sl k * (x - bx k 0)) + (v - y) * (2 * va (k / 2) * sl k * (y - bx k 1)) + (w - z) * (2 * va (k / 2) * sl k * (z - bx k 2))
  · ring
  --> c : ¬cs k = 2  ⊢ … = (u - x) * 0 + (v - y) * 0 + (w - z) * 0
  · simp [sl, bsl, c]
lemma half {x u h : ℝ} (a : |u - x| ≤ h) : ∃ i ∈ range 2, |u - (x + pm i * (h / 2))| ≤ h / 2 := by
  simp only [abs_le, pm_eq] at *
  --> a : -h ≤ u - x ∧ u - x ≤ h
  --> ⊢ ∃ i ∈ range 2, -(h / 2) ≤ u - (x + sn i * (h / 2)) ∧ u - (x + sn i * (h / 2)) ≤ h / 2
  rcases le_total x u with b | b
  --> b : x ≤ u
  · exact ⟨0, by simp, by rw [sn0]; /-> ⊢ -(h / 2) ≤ u - (x + 1 * (h / 2)) ∧ u - (x + 1 * (h / 2)) ≤ h / 2 -/ constructor <;> linarith⟩
  --> b : u ≤ x
  · exact ⟨1, by simp, by rw [sn1]; /-> ⊢ -(h / 2) ≤ u - (x + -1 * (h / 2)) ∧ u - (x + -1 * (h / 2)) ≤ h / 2 -/ constructor <;> linarith⟩
lemma bbad_ok (F : FS) {q n} {h x y z u v w : ℝ} (e : bbad q n h x y z = 0) (hu : |u - x| ≤ h) (hv : |v - y| ≤ h) (hw : |w - z| ≤ h) : 0 < BF q u v w := by
  induction n generalizing h x y z with
  --> e : bbad q 0 h x y z = 0
  | zero => rw [bbad] at e; /-> e : (if 0 = 0 then 1 else if 0 < blo q h x y z then 0 else ∑ i ∈ range 2, ∑ j ∈ range 2, ∑ k ∈ range 2, bbad q (0 - 1) (h / 2) (x + pm i * (h / 2)) (y + pm j * (h / 2)) (z + pm k * (h / 2))) = 0 -/ simp at e
  | succ n ih =>
    --> ih : ∀ {h x y z : ℝ}, bbad q n h x y z = 0 → |u - x| ≤ h → |v - y| ≤ h → |w - z| ≤ h → 0 < BF q u v w
    --> e : bbad q (n + 1) h x y z = 0
    rw [bbad, if_neg (by omega)] at e; split_ifs at e with p
    --> p : 0 < blo q h x y z;  e : 0 = 0
    · exact p.trans_le (blo_le F q hu hv hw)
    --> p : ¬0 < blo q h x y z
    --> e : ∑ i ∈ range 2, ∑ j ∈ range 2, ∑ k ∈ range 2, bbad q (n + 1 - 1) (h / 2) (x + pm i * (h / 2)) (y + pm j * (h / 2)) (z + pm k * (h / 2)) = 0
    obtain ⟨i, a, hu⟩ := half hu; obtain ⟨j, b, hv⟩ := half hv; obtain ⟨k, c, hw⟩ := half hw
    --> i : ℕ;  a : i ∈ range 2;  hu : |u - (x + pm i * (h / 2))| ≤ h / 2;  j : ℕ;  b : j ∈ range 2
    --> hv : |v - (y + pm j * (h / 2))| ≤ h / 2;  k : ℕ;  c : k ∈ range 2
    --> hw : |w - (z + pm k * (h / 2))| ≤ h / 2
    simp only [sum_eq_zero_iff] at e
    --> e : ∀ i ∈ range 2, ∀ i_1 ∈ range 2, ∀ i_2 ∈ range 2, bbad q (n + 1 - 1) (h / 2) (x + pm i * (h / 2)) (y + pm i_1 * (h / 2)) (z + pm i_2 * (h / 2)) = 0
    exact ih (e i a j b k c) hu hv hw
def zz (k : ℕ) : Space := !₂[vx k 0, vx k 1, vx k 2]
def gk (k : ℕ) : C := gs (va_pos k) (zz k)
lemma so_gk (k x) : so 0 (gk k) x = G3 (va k) x (zz k) + G3 (va k) x (Rf (zz k)) := by simp [so_def, gk, gs_ap, G3_R]
lemma BF_eq (q) (x : Space) : BF q (x 0) (x 1) (x 2) = b0 q + ∑ k ∈ range (nV + nL), (if q = 0 then vc k else if k < nV then 0 else -vc k / va k) * so 0 (gk k) x := by
  rw [BF, nB, sum2, sum_comm]; congr 1; refine sc fun k _ => ?_
  --> k : ℕ;  x✝ : k < nV + nL
  --> ⊢ ∑ x_1 ∈ range 2, bc q (2 * k + x_1) * rexp (-va ((2 * k + x_1) / 2) * ((x.ofLp 0 - bx (2 * k + x_1) 0) ^ 2 + (x.ofLp 1 - bx (2 * k + x_1) 1) ^ 2 + (x.ofLp 2 - bx (2 * k + x_1) 2) ^ 2)) = …
  simp only [sr2, bc, bx, dm2 k two_pos, dm2 k one_lt_two, ← mul_add, so_gk]; congr 1
  simp [G3, nsq, zz, pm_eq]
def kk (x : Space × Space) : ℝ := rad 2 (‖x.1 - x.2‖ ^ 2)
def RO : Space := !₂[0, 1.3723, 0]
def RH : Space := !₂[1.4882, 1.6879, 0.9944]
def nuc : List (ℝ × Space) := [(8, RO), (8, Rf RO), (1, RH), (1, Rf RH)]
variable (F : FS)
include F
lemma rbad_ok {q n} {s h r : ℝ} (r0 : 0 ≤ r) (e : rbad q n s h = 0) (a : |r ^ 2 - s| ≤ h) : rG q r := by
  induction n generalizing s h with
  --> e : rbad q 0 s h = 0
  | zero => rw [rbad] at e; /-> e : (if 0 = 0 then 1 else if 0 < rtest q s h then 0 else rbad q (0 - 1) (s - h / 2) (h / 2) + rbad q (0 - 1) (s + h / 2) (h / 2)) = 0 -/ simp at e
  | succ n ih =>
    --> ih : ∀ {s h : ℝ}, rbad q n s h = 0 → |r ^ 2 - s| ≤ h → rG q r;  e : rbad q (n + 1) s h = 0
    obtain ⟨a1, a2⟩ := abs_le.1 a
    --> a1 : -h ≤ r ^ 2 - s;  a2 : r ^ 2 - s ≤ h
    rw [rbad, if_neg (by omega)] at e; split_ifs at e with p
    --> p : 0 < rtest q s h;  e : 0 = 0
    · obtain ⟨p, t⟩ := lt_min_iff.1 p
      --> p : 0 < rlo q s h
      --> t : 0 < (if q = 2 then rlo q s h * (1 / √(s + h) + rlo 3 s h) else rlo q s h * √(s - h) + (if q = 0 then epsO else epsH) / √(s + h)) - 1
      have l := rlo_le q a; have l3 := rlo_le 3 a; have p' := p.trans_le l
      --> l : rlo q s h ≤ rad q (r ^ 2);  l3 : rlo 3 s h ≤ rad 3 (r ^ 2);  p' : 0 < rad q (r ^ 2)
      refine ⟨p', fun r1 => ?_⟩
      --> r1 : 0 < r
      --> ⊢ 1 ≤ if q = 2 then rad q (r ^ 2) * (1 / r + rad 3 (r ^ 2)) else rad q (r ^ 2) * r + (if q = 0 then epsO else epsH) / r
      have u : r ≤ √(s + h) := le_sqrt_of_sq_le (by linarith)
      have v : √(s - h) ≤ r := sqrt_le_iff.2 ⟨r0, by linarith⟩
      have := F.a_pr.1; have := F.a_pr.2.1
      --> this✝ : 0 < epsO;  this : 0 < epsH
      rw [sub_pos] at t; refine t.le.trans ?_
      --> t : 1 < if q = 2 then … else …
      --> ⊢ (if q = 2 then rlo q s h * (1 / √(s + h) + rlo 3 s h) else rlo q s h * √(s - h) + (if q = 0 then epsO else epsH) / √(s + h)) ≤ …
      split_ifs at t ⊢
      --> h✝ : q = 2;  t : 1 < rlo q s h * (1 / √(s + h) + rlo 3 s h)
      --> ⊢ rlo q s h * (1 / √(s + h) + rlo 3 s h) ≤ rad q (r ^ 2) * (1 / r + rad 3 (r ^ 2))
      · have := pos_of_mul_pos_right (one_pos.trans t) p.le
        --> this : 0 < 1 / √(s + h) + rlo 3 s h
        gcongr
      --> h✝¹ : ¬q = 2;  h✝ : q = 0;  t : 1 < rlo q s h * √(s - h) + epsO / √(s + h)
      --> ⊢ rlo q s h * √(s - h) + epsO / √(s + h) ≤ rad q (r ^ 2) * r + epsO / r
      all_goals gcongr
    --> p : ¬0 < rtest q s h
    --> e : rbad q (n + 1 - 1) (s - h / 2) (h / 2) + rbad q (n + 1 - 1) (s + h / 2) (h / 2) = 0
    rw [Nat.add_eq_zero_iff] at e
    --> e : rbad q (n + 1 - 1) (s - h / 2) (h / 2) = 0 ∧ rbad q (n + 1 - 1) (s + h / 2) (h / 2) = 0
    rcases le_total (r ^ 2) s with b | b
    --> b : r ^ 2 ≤ s
    · exact ih e.1 (abs_le.2 ⟨by linarith, by linarith⟩)
    --> b : s ≤ r ^ 2
    · exact ih e.2 (abs_le.2 ⟨by linarith, by linarith⟩)
lemma rG_all (q) (hq : q < 3) {r : ℝ} (r0 : 0 ≤ r) : rG q r := by
  rcases le_total r 65536 with b | b
  --> b : r ≤ 65536
  · have := F.a_bad (q + 8) (by omega)
    --> this : (if q + 8 < 8 then bbad ((q + 8) / 4) 50 1024 (pm ((q + 8) % 2) * 1024) 1024 (pm ((q + 8) / 2 % 2) * 1024) else rbad (q + 8 - 8) 120 2147483648 2147483648) = 0
    rw [if_neg (by omega), Nat.add_sub_cancel] at this
    --> this : rbad q 120 2147483648 2147483648 = 0
    exact rbad_ok F r0 this (abs_le.2 ⟨by nlinarith, by nlinarith⟩)
  --> b : 65536 ≤ r
  have l (q) : rinf q ≤ rad q (r ^ 2) := add_le_add le_rfl (sum_le_sum fun k _ => far_lo _ (ra_pos q k).le (by nlinarith))
  obtain ⟨a0, a1, a2, a3⟩ := F.a_rinf
  --> a0 : 2e-5 < rinf 0;  a1 : 2e-5 < rinf 1;  a2 : 0 < rinf 2;  a3 : 1 < rinf 2 * rinf 3
  have := div_nonneg F.a_pr.1.le r0; have := div_nonneg F.a_pr.2.1.le r0; have := div_nonneg zero_le_one r0
  --> this✝¹ : 0 ≤ epsO / r;  this✝ : 0 ≤ epsH / r;  this : 0 ≤ 1 / r
  have := l 0; have := l 1; have := l 2; have := l 3; have := pos_of_mul_pos_right (one_pos.trans a3) a2.le
  --> this✝³ : rinf 0 ≤ rad 0 (r ^ 2);  this✝² : rinf 1 ≤ rad 1 (r ^ 2);  this✝¹ : rinf 2 ≤ rad 2 (r ^ 2)
  --> this✝ : rinf 3 ≤ rad 3 (r ^ 2);  this : 0 < rinf 3
  interval_cases q <;> refine ⟨by linarith, fun _ => ?_⟩ <;> simp only [Nat.reduceEqDiff, if_true, if_false]
  --> hq : 0 < 3;  x✝ : 0 < r  ⊢ 1 ≤ rad 0 (r ^ 2) * r + epsO / r
  · nlinarith
  --> hq : 1 < 3;  x✝ : 0 < r  ⊢ 1 ≤ rad 1 (r ^ 2) * r + epsH / r
  · nlinarith
  --> hq : 2 < 3;  x✝ : 0 < r  ⊢ 1 ≤ rad 2 (r ^ 2) * (1 / r + rad 3 (r ^ 2))
  · exact a3.le.trans (by gcongr <;> linarith)
lemma kk_pos (x) : 0 < kk x := (rG_all F 2 (by omega) (norm_nonneg _)).1
lemma BF_pos (q) (hq : q < 2) (x : Space) : 0 < BF q (x 0) (x 1) (x 2) := by
  wlog p : 0 ≤ x 1
  --> this : FS → ∀ q < 2, ∀ (x : Space), 0 ≤ x.ofLp 1 → 0 < BF q (x.ofLp 0) (x.ofLp 1) (x.ofLp 2)
  --> p : ¬0 ≤ x.ofLp 1
  · have := this F q hq (Rf x) (by rw [Rf1]; /-> ⊢ 0 ≤ -x.ofLp 1 -/ linarith)
    --> this : 0 < BF q ((Rf x).ofLp 0) ((Rf x).ofLp 1) ((Rf x).ofLp 2)
    rw [BF_eq] at this ⊢; /-> this : 0 < b0 q + ∑ k ∈ range (nV + nL), (if q = 0 then vc k else if k < nV then 0 else -vc k / va k) * ((so 0) (gk k)) (Rf x)  ⊢ 0 < b0 q + ∑ k ∈ range (nV + nL), (if q = 0 then vc k else if k < nV then 0 else -vc k / va k) * ((so 0) (gk k)) x -/ simpa only [← mir_ap, mir_so, sn0, one_smul] using this
  --> p : 0 ≤ x.ofLp 1
  by_cases h : ∀ i, |x i - 0| ≤ 2048
  --> h : ∀ (i : Fin 3), |x.ofLp i - 0| ≤ 2048
  · obtain ⟨i, a, hu⟩ := half (h 0); obtain ⟨j, b, hv⟩ := half (h 2)
    --> i : ℕ;  a : i ∈ range 2;  hu : |x.ofLp 0 - (0 + pm i * (2048 / 2))| ≤ 2048 / 2;  j : ℕ
    --> b : j ∈ range 2;  hv : |x.ofLp 2 - (0 + pm j * (2048 / 2))| ≤ 2048 / 2
    rw [mem_range] at a b
    --> a : i < 2;  b : j < 2
    have := F.a_bad (4 * q + 2 * j + i) (by omega)
    --> this : (if 4 * q + 2 * j + i < 8 then bbad ((4 * q + 2 * j + i) / 4) 50 1024 (pm ((4 * q + 2 * j + i) % 2) * 1024) 1024 (pm ((4 * q + 2 * j + i) / 2 % 2) * 1024) else rbad (4 * q + 2 * j + i - 8) 120 2147483648 2147483648) = 0
    rw [if_pos (by omega), show (4 * q + 2 * j + i) / 4 = q by omega, show (4 * q + 2 * j + i) % 2 = i by omega, show (4 * q + 2 * j + i) / 2 % 2 = j by omega] at this
    --> this : bbad q 50 1024 (pm i * 1024) 1024 (pm j * 1024) = 0
    rw [show (2048 : ℝ) / 2 = 1024 by norm_num, zero_add] at hu hv
    --> hu : |x.ofLp 0 - pm i * 1024| ≤ 1024;  hv : |x.ofLp 2 - pm j * 1024| ≤ 1024
    exact bbad_ok F this hu (abs_le.2 ⟨by linarith, by linarith [le_of_abs_le (h 1)]⟩) hv
  --> h : ¬∀ (i : Fin 3), |x.ofLp i - 0| ≤ 2048
  simp only [not_forall, not_le, sub_zero] at h; obtain ⟨i, h⟩ := h
  --> i : Fin 3;  h : 2048 < |x.ofLp i|
  obtain ⟨a, b⟩ := F.a_binf q hq
  --> a : 0 < b0 q + ∑ k ∈ range nB, bt q k;  b : ∀ k < nB, ∀ d < 3, |bx k d| + br q k < 2048
  refine a.trans_le (add_le_add le_rfl (sum_le_sum fun k hk => far_lo _ (va_pos _).le ?_))
  --> k : ℕ;  hk : k ∈ range nB
  --> ⊢ br q k ^ 2 ≤ (x.ofLp 0 - bx k 0) ^ 2 + (x.ofLp 1 - bx k 1) ^ 2 + (x.ofLp 2 - bx k 2) ^ 2
  trans (x i - bx k i) ^ 2
  --> ⊢ br q k ^ 2 ≤ (x.ofLp i - bx k ↑i) ^ 2
  · rw [← sq_abs (x i - _)]; /-> ⊢ br q k ^ 2 ≤ |x.ofLp i - bx k ↑i| ^ 2 -/ exact pow_le_pow_left₀ (a := br q k) (sqrt_nonneg _) (by linarith [b k (mem_range.1 hk) i i.2, abs_sub_abs_le_abs_sub (x i) (bx k i)]) 2
  --> ⊢ (x.ofLp i - bx k ↑i) ^ 2 ≤ (x.ofLp 0 - bx k 0) ^ 2 + (x.ofLp 1 - bx k 1) ^ 2 + (x.ofLp 2 - bx k 2) ^ 2
  simpa [Fin.sum_univ_three] using single_le_sum (f := fun i => (x i - bx k i) ^ 2) (fun _ _ => sq_nonneg _) (mem_univ i)
lemma Pr_gk {k} (h : k < nV + nL) : Pr (v0 + k) 0 0 = gk k := by
  ext; /-> x✝ : Space  ⊢ (Pr (v0 + k) 0 0) x✝ = (gk k) x✝ -/ simp [Pr0, F1d0, F.a_vs k h, gk, gs, gn, zz, vx]
lemma WW_ap (x) : WW x = ∑ k ∈ range nV, vc k * so 0 (gk k) x := by
  rw [WW_eq F, map_sum, sum_ap]; /-> ⊢ ∑ i ∈ range nV, ((so 0) (vc i • Pr (v0 + i) 0 0)) x = ∑ k ∈ range nV, vc k * ((so 0) (gk k)) x -/ exact sc fun k h => by rw [Pr_gk F (by omega)]; /-> k : ℕ;  h : k < nV  ⊢ ((so 0) (vc k • gk k)) x = vc k * ((so 0) (gk k)) x -/ simp
lemma cover (x) : 0 ≤ dd + WW x + ∑ m ∈ range nL, |Lw m| * so 0 (gk (nV + m)) x ∧ 0 ≤ thc + ∑ m ∈ range nL, -|Lw m| / va (nV + m) * so 0 (gk (nV + m)) x := by
  have a := BF_pos F 0 two_pos x; have b := BF_pos F 1 one_lt_two x
  --> a : 0 < BF 0 (x.ofLp 0) (x.ofLp 1) (x.ofLp 2);  b : 0 < BF 1 (x.ofLp 0) (x.ofLp 1) (x.ofLp 2)
  have v (m) : vc (nV + m) = |Lw m| := by
    have : nV = nO + nH + nS := rfl
    rw [vc, if_neg (by omega), if_neg (by omega), if_neg (by omega), Nat.add_sub_cancel_left]
  rw [BF_eq, sum_range_add] at a b
  --> a : 0 < b0 0 + (∑ x_1 ∈ range nV, (if 0 = 0 then vc x_1 else if x_1 < nV then 0 else -vc x_1 / va x_1) * ((so 0) (gk x_1)) x + ∑ x_1 ∈ range nL, (if 0 = 0 then vc (nV + x_1) else if nV + x_1 < nV then 0 else -vc (nV + x_1) / va (nV + x_1)) * ((so 0) (gk (nV + x_1))) x)
  --> b : 0 < b0 1 + (∑ x_1 ∈ range nV, (if 1 = 0 then vc x_1 else if x_1 < nV then 0 else -vc x_1 / va x_1) * ((so 0) (gk x_1)) x + ∑ x_1 ∈ range nL, (if 1 = 0 then vc (nV + x_1) else if nV + x_1 < nV then 0 else -vc (nV + x_1) / va (nV + x_1)) * ((so 0) (gk (nV + x_1))) x)
  rw [sum_eq_zero fun k h => by simp [mem_range.1 h]] at b
  --> b : 0 < b0 1 + (0 + …)
  simp [b0, v, ← WW_ap F] at a b; /-> a : 0 < dd + (WW x + ∑ x_1 ∈ range nL, |Lw x_1| * ((so 0) (gk (nV + x_1))) x);  b : 0 < thc + ∑ x_1 ∈ range nL, -|Lw x_1| / va (nV + x_1) * ((so 0) (gk (nV + x_1))) x -/ constructor <;> linarith
lemma rough {f d} (D : ∀ k, HasD k f (d k)) : hf tc 0 (0 + d1) f d - ∑ t ∈ range 2, ∑ m ∈ range nL, cw m * ip (so t (gk (nV + m))) f ^ 2 ≤ hf tau WW da f d := by
  have p (c : ℝ) (v f : C) (h : ∀ x, 0 ≤ c + v x) : 0 ≤ ip (c • f + mul v f) f := integral_nonneg fun x => by
    --> D : ∀ (k : Fin 3), HasD k f✝ (d k);  c : ℝ;  v : C;  h : ∀ (x : Space), 0 ≤ c + v x;  x : Space
    --> ⊢ 0 x ≤ ((mul (c • f + (mul v) f)) f) x
    have := mul_nonneg (h x) (sq_nonneg (f x)); simp; /-> this : 0 ≤ (c + v x) * f x ^ 2  ⊢ 0 ≤ c * (f x * f x) + v x * f x * f x -/ linarith
  have a := p dd (WW + ∑ m ∈ range nL, |Lw m| • so 0 (gk (nV + m))) f fun x => by simpa [add_assoc] using (cover F x).1
  --> a : 0 ≤ (ip (dd • f + (mul (WW + ∑ m ∈ range nL, |Lw m| • (so 0) (gk (nV + m)))) f)) f
  have b (k) := p thc (∑ m ∈ range nL, (-|Lw m| / va (nV + m)) • so 0 (gk (nV + m))) (d k) fun x => by simpa using (cover F x).2
  --> b : ∀ (k : Fin 3), 0 ≤ (ip (thc • d k + (mul (∑ m ∈ range nL, (-|Lw m| / va (nV + m)) • (so 0) (gk (nV + m)))) (d k))) (d k)
  have c (m) : |Lw m| * ip (mul (so 0 (gk (nV + m))) f) f + (∑ k, -|Lw m| / va (nV + m) * ip (mul (so 0 (gk (nV + m))) (d k)) (d k)) / 2 ≤ ∑ t ∈ range 2, cw m * ip (so t (gk (nV + m))) f ^ 2 := by
    have e (k) : mir (gk k) = gs (va_pos k) (Rf (zz k)) := by ext; /-> x✝ : Space  ⊢ (mir (gk k)) x✝ = (gs ⋯ (Rf (zz k))) x✝ -/ simp [gk, gs_ap, G3_R]
    have := mul_le_mul_of_nonneg_left (add_le_add (poin3 (va_pos (nV + m)) (zz (nV + m)) D) (poin3 (va_pos (nV + m)) (Rf (zz (nV + m))) D)) (abs_nonneg (Lw m))
    --> this : |Lw m| * ((ip ((mul (gs ⋯ (zz (nV + m)))) f)) f + (ip ((mul (gs ⋯ (Rf (zz (nV + m))))) f)) f) ≤ |Lw m| * ((ip (gs ⋯ (zz (nV + m)))) f ^ 2 / √(π / va (nV + m)) ^ 3 + 1 / va (nV + m) / 2 * ∑ k, (ip ((mul (gs ⋯ (zz (nV + m)))) (d k))) (d k) + ((ip (gs ⋯ (Rf (zz (nV + m))))) f ^ 2 / √(π / va (nV + m)) ^ 3 + 1 / va (nV + m) / 2 * ∑ k, (ip ((mul (gs ⋯ (Rf (zz (nV + m))))) (d k))) (d k)))
    simp only [so_def, e]
    --> ⊢ |Lw m| * (ip ((mul (gk (nV + m) + sn 0 • gs ⋯ (Rf (zz (nV + m))))) f)) f + (∑ x, -|Lw m| / va (nV + m) * (ip ((mul (gk (nV + m) + sn 0 • gs ⋯ (Rf (zz (nV + m))))) (d x))) (d x)) / 2 ≤ ∑ x ∈ range 2, cw m * (ip (gk (nV + m) + sn x • gs ⋯ (Rf (zz (nV + m))))) f ^ 2
    simp only [gk, cw, sr2, Fin.sum_univ_three, map_add, map_smul, LinearMap.add_apply, LinearMap.smul_apply, sn0, sn1, smul_eq_mul] at this ⊢
    --> this : … ≤ |Lw m| * (… + 1 / va (nV + m) / 2 * ((ip ((mul (gs ⋯ (zz (nV + m)))) (d 0))) (d 0) + (ip ((mul (gs ⋯ (zz (nV + m)))) (d 1))) (d 1) + (ip ((mul (gs ⋯ (zz (nV + m)))) (d 2))) (d 2)) + (… + 1 / va (nV + m) / 2 * ((ip ((mul (gs ⋯ (Rf (zz (nV + m))))) (d 0))) (d 0) + (ip ((mul (gs ⋯ (Rf (zz (nV + m))))) (d 1))) (d 1) + (ip ((mul (gs ⋯ (Rf (zz (nV + m))))) (d 2))) (d 2))))
    --> ⊢ (long)
    linear_combination this
  have c := sum_le_sum (s := range nL) fun m _ => c m
  --> c : ∑ i ∈ range nL, (|Lw i| * (ip ((mul ((so 0) (gk (nV + i)))) f)) f + (∑ k, -|Lw i| / va (nV + i) * (ip ((mul ((so 0) (gk (nV + i)))) (d k))) (d k)) / 2) ≤ ∑ i ∈ range nL, ∑ t ∈ range 2, cw i * (ip ((so t) (gk (nV + i)))) f ^ 2
  simp only [hf, tc, da, sr2, Fin.sum_univ_three, map_add, map_smul, map_sum, map_zero, LinearMap.zero_apply, LinearMap.add_apply, LinearMap.sum_apply, LinearMap.smul_apply, smul_eq_mul, sum_add_distrib, ← sum_div] at a b c ⊢
  --> a : 0 ≤ dd * (ip f) f + ((ip ((mul WW) f)) f + ∑ x ∈ range nL, |Lw x| * (ip ((mul ((so 0) (gk (nV + x)))) f)) f)
  --> b : ∀ (k : Fin 3), 0 ≤ thc * (ip (d k)) (d k) + ∑ x ∈ range nL, -|Lw x| / va (nV + x) * (ip ((mul ((so 0) (gk (nV + x)))) (d k))) (d k)
  --> ⊢ (tau - thc) / 2 * ((ip (d 0)) (d 0) + (ip (d 1)) (d 1) + (ip (d 2)) (d 2)) + 0 + (0 + d1) * (ip f) f - (∑ m ∈ range nL, cw m * (ip ((so 0) (gk (nV + m)))) f ^ 2 + ∑ m ∈ range nL, cw m * (ip ((so 1) (gk (nV + m)))) f ^ 2) ≤ tau / 2 * ((ip (d 0)) (d 0) + (ip (d 1)) (d 1) + (ip (d 2)) (d 2)) + (ip ((mul WW) f)) f + (dd + d1) * (ip f) f
  linarith [b 0, b 1, b 2]
lemma point (x : Fin 18 → Space) (h : ∀ i j, i ≠ j → x i ≠ x j) :
    ∑ i, (WW (x i) + (da + d2) + ∑ j, (if i = j then 0 else 1 / 2) * (kk (x i, x j))⁻¹) - ∑ i, ∑ m, ![8 * epsO, 8 * epsO, epsH, epsH] m * (1 / ‖x i - ![RO, Rf RO, RH, Rf RH] m‖ ^ 2) - (-2 * C0) / 2 + Eel ≤ potential nuc x := by
  let Q (w k) := dl w (wk k) * wq k
  let U (y) := ∑ w ∈ range nw, -rc 3 w * ∑ k ∈ range nS, Q w k * (G3 (ra 3 w) y (zz (nO + nH + k)) + G3 (ra 3 w) y (Rf (zz (nO + nH + k))))
  have W (y) : WW y = -8 * ((rad 0 (‖y - RO‖ ^ 2) - r0 0) + (rad 0 (‖y - Rf RO‖ ^ 2) - r0 0)) + -1 * ((rad 1 (‖y - RH‖ ^ 2) - r0 1) + (rad 1 (‖y - Rf RH‖ ^ 2) - r0 1)) + U y := by
    rw [WW_ap F, nV, sum_range_add, sum_range_add]; simp only [rad, add_sub_cancel_left, ← sum_add_distrib, mul_sum, so_gk, U]
    refine congrArg₂ _ (congrArg₂ _ (sc fun k a => ?_) (sc fun k a => ?_)) ((sc fun k a => ?_).trans sum_comm)
    --> k : ℕ;  a : k < nO
    --> ⊢ vc k * (G3 (va k) y (zz k) + G3 (va k) y (Rf (zz k))) = -8 * (rc 0 k * rexp (-ra 0 k * ‖y - RO‖ ^ 2) + rc 0 k * rexp (-ra 0 k * ‖y - Rf RO‖ ^ 2))
    · rw [show zz k = RO by norm_num [zz, RO, vx, fA, crd, F.a_vO k a]]; simp [vc, a, G3, ra]; /-> ⊢ 8 * rc 0 k * (rexp (-(va k * ‖y - RO‖ ^ 2)) + rexp (-(va k * ‖y - Rf RO‖ ^ 2))) = 8 * (rc 0 k * rexp (-(va k * ‖y - RO‖ ^ 2)) + rc 0 k * rexp (-(va k * ‖y - Rf RO‖ ^ 2))) -/ ring
    --> k : ℕ;  a : k < nH
    --> ⊢ vc (nO + k) * (G3 (va (nO + k)) y (zz (nO + k)) + G3 (va (nO + k)) y (Rf (zz (nO + k)))) = -1 * (rc 1 k * rexp (-ra 1 k * ‖y - RH‖ ^ 2) + rc 1 k * rexp (-ra 1 k * ‖y - Rf RH‖ ^ 2))
    · rw [show zz (nO + k) = RH by norm_num [zz, RH, vx, fA, crd, F.a_vH k a]]; simp [vc, a, G3, ra]; /-> ⊢ -(rc 1 k * (rexp (-(va (nO + k) * ‖y - RH‖ ^ 2)) + rexp (-(va (nO + k) * ‖y - Rf RH‖ ^ 2)))) = -(rc 1 k * rexp (-(va (nO + k) * ‖y - Rf RH‖ ^ 2))) + -(rc 1 k * rexp (-(va (nO + k) * ‖y - RH‖ ^ 2))) -/ ring
    --> k : ℕ;  a : k < nS
    --> ⊢ vc (nO + nH + k) * (G3 (va (nO + nH + k)) y (zz (nO + nH + k)) + G3 (va (nO + nH + k)) y (Rf (zz (nO + nH + k)))) = ∑ y_1 ∈ range nw, -rc 3 y_1 * (Q y_1 k * (G3 (ra 3 y_1) y (zz (nO + nH + k)) + G3 (ra 3 y_1) y (Rf (zz (nO + nH + k)))))
    · rw [vc, if_neg (by omega)]; /-> ⊢ (if nO + nH + k < nO + nH then -rc 1 (nO + nH + k - nO) else if nO + nH + k < nV then -rc 3 (wk (nO + nH + k - (nO + nH))) * wq (nO + nH + k - (nO + nH)) else |Lw (nO + nH + k - nV)|) * … = … -/ simp [nV, a, Q, dl, F.a_wk.1 k a, mul_assoc]
  have N (q) (hq : q < 2) (y : Space) : 1 / ‖y‖ ≤ rad q (‖y‖ ^ 2) + (if q = 0 then epsO else epsH) * (1 / ‖y‖ ^ 2) := by
    obtain ⟨a, b⟩ := rG_all F q (by omega) (norm_nonneg y)
    --> a : 0 < rad q (‖y‖ ^ 2)
    --> b : 0 < ‖y‖ → 1 ≤ if q = 2 then rad q (‖y‖ ^ 2) * (1 / ‖y‖ + rad 3 (‖y‖ ^ 2)) else rad q (‖y‖ ^ 2) * ‖y‖ + (if q = 0 then epsO else epsH) / ‖y‖
    rcases (norm_nonneg y).eq_or_lt with c | c
    --> c : 0 = ‖y‖
    · simpa [← c] using a.le
    --> c : 0 < ‖y‖
    have b := b c; rw [if_neg hq.ne] at b
    --> b : 1 ≤ rad q (‖y‖ ^ 2) * ‖y‖ + (if q = 0 then epsO else epsH) / ‖y‖
    exact (div_le_div_of_nonneg_right b c.le).trans_eq (by field_simp)
  have A (y) : WW y - ∑ m, ![8 * epsO, 8 * epsO, epsH, epsH] m * (1 / ‖y - ![RO, Rf RO, RH, Rf RH] m‖ ^ 2) + (nuc.map fun n => n.1 / ‖y - n.2‖).sum ≤ U y + (16 * r0 0 + 2 * r0 1) := by
    have a := N 0 two_pos; have b := N 1 one_lt_two
    --> a : ∀ (y : Space), 1 / ‖y‖ ≤ rad 0 (‖y‖ ^ 2) + (if 0 = 0 then epsO else epsH) * (1 / ‖y‖ ^ 2)
    --> b : ∀ (y : Space), 1 / ‖y‖ ≤ rad 1 (‖y‖ ^ 2) + (if 1 = 0 then epsO else epsH) * (1 / ‖y‖ ^ 2)
    simp [W, Fin.sum_univ_four, nuc, div_eq_mul_inv] at a b ⊢
    --> a : ∀ (y : Space), ‖y‖⁻¹ ≤ rad 0 (‖y‖ ^ 2) + epsO * (‖y‖ ^ 2)⁻¹
    --> b : ∀ (y : Space), ‖y‖⁻¹ ≤ rad 1 (‖y‖ ^ 2) + epsH * (‖y‖ ^ 2)⁻¹
    --> ⊢ -(8 * (rad 0 (‖y - RO‖ ^ 2) - r0 0 + (rad 0 (‖y - Rf RO‖ ^ 2) - r0 0))) + (r0 1 - rad 1 (‖y - Rf RH‖ ^ 2) + (r0 1 - rad 1 (‖y - RH‖ ^ 2))) + U y - (8 * epsO * (‖y - RO‖ ^ 2)⁻¹ + 8 * epsO * (‖y - Rf RO‖ ^ 2)⁻¹ + epsH * (‖y - RH‖ ^ 2)⁻¹ + epsH * (‖y - Rf RH‖ ^ 2)⁻¹) + (8 * ‖y - RO‖⁻¹ + (8 * ‖y - Rf RO‖⁻¹ + (‖y - RH‖⁻¹ + ‖y - Rf RH‖⁻¹))) ≤ U y + (16 * r0 0 + 2 * r0 1)
    linarith [a (y - RO), a (y - Rf RO), b (y - RH), b (y - Rf RH)]
  let c (i j : Fin 18) : ℝ := if i = j then 0 else 1 / 2
  have B (i j) : c i j * (kk (x i, x j))⁻¹ ≤ c i j * (1 / ‖x i - x j‖) + (c i j * r0 3 + ∑ w ∈ range nw, rc 3 w * (c i j * G3 (ra 3 w) (x i) (x j))) := by
    simp only [mul_left_comm _ (c i j), ← mul_sum, ← mul_add]
    --> ⊢ c i j * (kk (x i, x j))⁻¹ ≤ c i j * (1 / ‖x i - x j‖ + (r0 3 + ∑ i_1 ∈ range nw, rc 3 i_1 * G3 (ra 3 i_1) (x i) (x j)))
    by_cases e : i = j
    --> e : i = j
    · simp [c, e]
    --> e : ¬i = j
    obtain ⟨a, b⟩ := rG_all F 2 (by omega) (norm_nonneg (x i - x j))
    --> a : 0 < rad 2 (‖x i - x j‖ ^ 2)
    --> b : 0 < ‖x i - x j‖ → 1 ≤ if 2 = 2 then rad 2 (‖x i - x j‖ ^ 2) * (1 / ‖x i - x j‖ + rad 3 (‖x i - x j‖ ^ 2)) else rad 2 (‖x i - x j‖ ^ 2) * ‖x i - x j‖ + (if 2 = 0 then epsO else epsH) / ‖x i - x j‖
    exact mul_le_mul_of_nonneg_left ((inv_le_iff_one_le_mul₀' a).2 (b (norm_sub_pos_iff.2 (h i j e)))) (by simp [c, e])
  have O : ∑ i, U (x i) - Es ≤ -∑ w ∈ range nw, rc 3 w * ∑ i, ∑ j, c i j * G3 (ra 3 w) (x i) (x j) := by
    simp only [U]; rw [sum_comm, Es, ← sum_sub_distrib, ← sum_neg_distrib]; refine sum_le_sum fun w a => ?_
    --> w : ℕ;  a : w ∈ range nw
    --> ⊢ ∑ x_1, -rc 3 w * ∑ k ∈ range nS, Q w k * (G3 (ra 3 w) (x x_1) (zz (nO + nH + k)) + G3 (ra 3 w) (x x_1) (Rf (zz (nO + nH + k)))) - -rc 3 w * (9 + ∑ k ∈ range nS, ∑ l ∈ range nS, kr w (wk k) * wq k * (kr w (wk l) * wq l) * (gg (ra 3 w) (nO + nH + k) (nO + nH + l) 1 + gg (ra 3 w) (nO + nH + k) (nO + nH + l) (-1))) ≤ -(rc 3 w * …)
    rw [← mul_sum, ← mul_sub, ← neg_mul, ← sub_sub]
    --> ⊢ -rc 3 w * (∑ i, ∑ k ∈ range nS, Q w k * (G3 (ra 3 w) (x i) (zz (nO + nH + k)) + G3 (ra 3 w) (x i) (Rf (zz (nO + nH + k)))) - 9 - …) ≤ -rc 3 w * …
    refine mul_le_mul_of_nonneg_left (le_of_eq_of_le ?_ (onsager (ra_pos 3 w) x nS (Q w) fun k => zz (nO + nH + k))) (neg_nonneg.2 (F.a_wk.2 w (mem_range.1 a)).le)
    --> ⊢ … - … = ∑ i, ∑ k ∈ range nS, Q w k * (G3 (ra 3 w) (x i) (zz (nO + nH + k)) + G3 (ra 3 w) (x i) (Rf (zz (nO + nH + k)))) - 9 - ∑ k ∈ range nS, ∑ l ∈ range nS, Q w k * Q w l * (G3 (ra 3 w) (zz (nO + nH + k)) (zz (nO + nH + l)) + G3 (ra 3 w) (zz (nO + nH + k)) (Rf (zz (nO + nH + l))))
    refine congrArg _ (sc fun k _ => sc fun l _ => congrArg _ ?_)
    --> k : ℕ;  x✝¹ : k < nS;  l : ℕ;  x✝ : l < nS
    --> ⊢ gg (ra 3 w) (nO + nH + k) (nO + nH + l) 1 + gg (ra 3 w) (nO + nH + k) (nO + nH + l) (-1) = G3 (ra 3 w) (zz (nO + nH + k)) (zz (nO + nH + l)) + G3 (ra 3 w) (zz (nO + nH + k)) (Rf (zz (nO + nH + l)))
    simp [gg, G3, nsq, zz]
  have cs (i) : ∑ j, c i j = 17 / 2 := by simp [c, sum_ite, filter_ne]; /-> ⊢ 17 * 2⁻¹ = 17 / 2 -/ norm_num
  have A := sum_le_sum (s := univ) fun i _ => A (x i)
  --> A : ∑ i, (WW (x i) - ∑ m, ![8 * epsO, 8 * epsO, epsH, epsH] m * (1 / ‖x i - ![RO, Rf RO, RH, Rf RH] m‖ ^ 2) + (List.map (fun n => n.1 / ‖x i - n.2‖) nuc).sum) ≤ ∑ i, (U (x i) + (16 * r0 0 + 2 * r0 1))
  have B := sum_le_sum (s := univ) fun i _ => sum_le_sum (s := univ) fun j _ => B i j
  --> B : ∑ i, ∑ i_1, c i i_1 * (kk (x i, x i_1))⁻¹ ≤ ∑ i, ∑ i_1, (c i i_1 * (1 / ‖x i - x i_1‖) + (c i i_1 * r0 3 + ∑ w ∈ range nw, rc 3 w * (c i i_1 * G3 (ra 3 w) (x i) (x i_1))))
  rw [potential, sum_sub_distrib, sum_pair _ fun i j => by rw [norm_sub_rev], Eel]
  --> ⊢ … + (-C0 - 18 * (da + d2 + 16 * r0 0 + 2 * r0 1) - Es - 153 * r0 3) ≤ ∑ i, ∑ j, (if i = j then 0 else 1 / 2) * (1 / ‖x i - x j‖) - ∑ x_1, (List.map (fun n => n.1 / ‖x x_1 - n.2‖) nuc).sum
  simp only [show ∀ i j, (if i = j then 0 else 1 / 2) = c i j from fun _ _ => rfl]
  --> ⊢ ∑ x_1, (WW (x x_1) + (da + d2) + ∑ x_2, c x_1 x_2 * (kk (x x_1, x x_2))⁻¹) - … - -2 * C0 / 2 + … ≤ ∑ x_1, ∑ x_2, c x_1 x_2 * (1 / ‖x x_1 - x x_2‖) - …
  clear_value c U
  simp only [sum_add_distrib] at B; rw [← sum_rot (range nw)] at B
  --> B : … ≤ ∑ x_1, ∑ x_2, c x_1 x_2 * (1 / ‖x x_1 - x x_2‖) + (∑ x, ∑ x_1, c x x_1 * r0 3 + ∑ i ∈ range nw, ∑ j, ∑ k, rc 3 i * (c j k * G3 (ra 3 i) (x j) (x k)))
  simp only [sum_add_distrib, sum_sub_distrib, ← sum_mul, ← mul_sum, cs, sum_const, card_univ, Fintype.card_fin, nsmul_eq_mul, Nat.cast_ofNat] at A B ⊢
  --> A : ∑ x_1, WW (x x_1) - ∑ x_1, ∑ m, ![8 * epsO, 8 * epsO, epsH, epsH] m * (1 / ‖x x_1 - ![RO, Rf RO, RH, Rf RH] m‖ ^ 2) + ∑ x_1, (List.map (fun n => n.1 / ‖x x_1 - n.2‖) nuc).sum ≤ ∑ x_1, U (x x_1) + (18 * 16 * r0 0 + 18 * 2 * r0 1)
  --> B : … ≤ … + (18 * (17 / 2) * r0 3 + ∑ x_1 ∈ range nw, rc 3 x_1 * ∑ i, ∑ i_1, c i i_1 * G3 (ra 3 x_1) (x i) (x i_1))
  --> ⊢ ∑ x_1, WW (x x_1) + (18 * da + 18 * d2) + ∑ x_1, … - … - -2 * C0 / 2 + … ≤ …
  linarith
end P
end

noncomputable section
open MeasureTheory Finset Real Numerics
namespace P
set_option maxHeartbeats 400000
def cf (t : ℕ) (ε : ℝ) : C × C × C →ₗ[ℝ] C × C × C →ₗ[ℝ] ℝ := by
  refine LinearMap.mk₂ ℝ (fun a b => ip (so t a.2.1) (so t b.1) + ip (so t (a.2.1 - a.2.2)) (so t (b.2.1 - b.2.2)) / ε) ?_ ?_ ?_ ?_ <;>
  intros <;> simp <;> ring
lemma cf_def (t ε a b) : cf t ε a b = ip (so t a.2.1) (so t b.1) + ip (so t (a.2.1 - a.2.2)) (so t (b.2.1 - b.2.2)) / ε := rfl
def Adm (τ : ℝ) (W : C) (δ : ℝ) : Submodule ℝ (C × C × C) where
  carrier := {a | ∃ t, IsT a.1 t ∧ a.2.1 = τ • t + mul W a.1 + δ • a.1}
  zero_mem' := ⟨0, by simpa using (Pr_T 0).smul 0, by simp⟩
  add_mem' := fun ⟨_, a, b⟩ ⟨_, c, d⟩ => ⟨_, a.add c, by simp [b, d]; /-> ⊢ τ • w✝¹ + (mul W) a✝.1 + δ • a✝.1 + (τ • w✝ + (mul W) b✝.1 + δ • b✝.1) = τ • w✝¹ + τ • w✝ + ((mul W) a✝.1 + (mul W) b✝.1) + (δ • a✝.1 + δ • b✝.1) -/ abel⟩
  smul_mem' c _ := fun ⟨_, a, b⟩ => ⟨_, a.smul c, by simp [b, smul_comm c]⟩
lemma cf_comm {τ a b} (t ε) : a ∈ Adm τ 0 0 → b ∈ Adm τ 0 0 → cf t ε a b = cf t ε b a
  | ⟨x, p, q⟩, ⟨y, r, s⟩ => by
    --> ⊢ ((cf t ε) a) b = ((cf t ε) b) a
    rw [cf_def, cf_def, ip_comm (so t (_ - _))]; congr 1
    --> ⊢ (ip ((so t) a.2.1)) ((so t) b.1) = (ip ((so t) b.2.1)) ((so t) a.1)
    obtain ⟨d, _, a1, a2, a3⟩ := p.so t; obtain ⟨e, _, b1, b2, b3⟩ := r.so t
    --> d w✝¹ : Fin 3 → C;  a1 : ∀ (k : Fin 3), HasD k ((so t) a.1) (d k)
    --> a2 : ∀ (k : Fin 3), HasD k (d k) (w✝¹ k);  a3 : (so t) x = (-1 / 2) • ∑ k, w✝¹ k;  e w✝ : Fin 3 → C
    --> b1 : ∀ (k : Fin 3), HasD k ((so t) b.1) (e k);  b2 : ∀ (k : Fin 3), HasD k (e k) (w✝ k)
    --> b3 : (so t) y = (-1 / 2) • ∑ k, w✝ k
    simp [q, s, a3, b3, (a1 _).parts (b2 _), (b1 _).parts (a2 _), ip_comm (d _)]
lemma leh3 {τ W δ} {a : ℕ → C × C × C} (h : ∀ t, a t ∈ Adm τ W δ) (w : mir W = W) {ε : ℝ} (he : 0 < ε) {f} {d : Fin 3 → C} (k : ∀ k, HasD k f (d k)) :
    ∃ g e, (∀ k, HasD k g (e k)) ∧ (∀ t < 2, ∀ u, ip (so t u) g = ip (so t u) f - ip (so t u) (so t (a t).1)) ∧ hf τ W δ g e +
    ∑ s ∈ range 2, (2 * ip (so s (a s).2.2) f - cf s ε (a s) (a s)) ≤ hf τ W (δ + ε) f d := by
  choose t p q using h
  --> t : ℕ → C;  p : ∀ (t_1 : ℕ), IsT (a t_1).1 (t t_1)
  --> q : ∀ (t_1 : ℕ), (a t_1).2.1 = τ • t t_1 + (mul W) (a t_1).1 + δ • (a t_1).1
  obtain ⟨e, x, y⟩ := leh2 p τ w δ he (fun s => (a s).2.2) _ q k
  --> e : Fin 3 → C;  x : ∀ (k : Fin 3), HasD k (f - ∑ s ∈ range 2, (so s) (a s).1) (e k)
  --> y : hf τ W δ (f - ∑ s ∈ range 2, (so s) (a s).1) e + ∑ s ∈ range 2, (2 * (ip ((so s) (a s).2.2)) f - ((ip ((so s) (a s).2.1)) ((so s) (a s).1) + (ip ((so s) ((a s).2.1 - (a s).2.2))) ((so s) ((a s).2.1 - (a s).2.2)) / ε)) ≤ hf τ W (δ + ε) f d
  refine ⟨_, e, x, fun t h u => ?_, y⟩
  --> p : ∀ (t : ℕ), IsT (a t).1 (t✝ t)
  --> q : ∀ (t : ℕ), (a t).2.1 = τ • t✝ t + (mul W) (a t).1 + δ • (a t).1;  t : ℕ;  h : t < 2;  u : C
  --> ⊢ (ip ((so t) u)) (f - ∑ s ∈ range 2, (so s) (a s).1) = (ip ((so t) u)) f - (ip ((so t) u)) ((so t) (a t).1)
  interval_cases t <;> simp [sr2, so_def, ip_mir] <;> ring
def bas (η : ℕ → C) (i k : ℕ) : C × C × C := if k = 0 then (Pr i 0 0, η i, 0) else (0, 0, Pr i 0 0)
def vec (η : ℕ → C) (n : ℕ) (I : ℕ → ℕ) (c : ℕ → ℕ → ℝ) := ∑ i ∈ range n, ∑ k ∈ range 2, c i k • bas η (I i) k
lemma vec_adm {τ W δ} {η : ℕ → C} (h : ∀ i, η i = τ • Pr i 0 1 + mul W (Pr i 0 0) + δ • Pr i 0 0) (n I c) : vec η n I c ∈ Adm τ W δ :=
  sum_mem fun i _ => sum_mem fun k _ => Submodule.smul_mem _ _ <| by
    --> ⊢ bas η (I i) k ∈ Adm τ W δ
    unfold bas; split_ifs
    --> h✝ : k = 0  ⊢ (Pr (I i) 0 0, η (I i), 0) ∈ Adm τ W δ
    · exact ⟨_, Pr_T _, h _⟩
    --> h✝ : ¬k = 0  ⊢ (0, 0, Pr (I i) 0 0) ∈ Adm τ W δ
    · exact (Adm τ W δ).zero_mem
lemma vec1 (η n I c) : (vec η n I c).1 = ∑ i ∈ range n, c i 0 • Pr (I i) 0 0 := by simp [vec, sr2, bas, Prod.fst_sum]
lemma vec2 (η n I c) : (vec η n I c).2.2 = ∑ i ∈ range n, c i 1 • Pr (I i) 0 0 := by simp [vec, sr2, bas, Prod.snd_sum]
lemma cf_l (t ε η n I c b) : cf t ε (vec η n I c) b = ∑ i ∈ range n, ∑ k ∈ range 2, c i k * cf t ε (bas η (I i) k) b := by simp [vec]
lemma cf_r (t ε η n I c b) : cf t ε b (vec η n I c) = ∑ i ∈ range n, ∑ k ∈ range 2, c i k * cf t ε b (bas η (I i) k) := by simp [vec]
def et0 (i : ℕ) : C := tc • Pr i 0 1
def vC (t w : ℕ) := vec et0 (cl w) (ci w) (cz t w)
def vL (t z : ℕ) := vec eta nt (fun i => i) (XY t z)
lemma vC_adm (t w) : vC t w ∈ Adm tc 0 0 := vec_adm (by simp [et0]) ..
def up (t w : ℕ) : C := so t (∑ i ∈ range nt, Up t w i • Pr i 0 0)
def uu (p : ℕ) : C := ∑ i ∈ range np, Cf p i • sp (p % 2) i
def pp (t a : ℕ) : C := ∑ p ∈ range H, B0 t a p • uu (2 * p + t)
def qq (t a : ℕ) : C := sp t a - pp t a
def ww (t w : ℕ) : C := if w < H then uu (2 * w + t) else if w < n1 then up t (w - H) else qq t (w - n1)
lemma skip (a b : ℝ) : (if a = 0 then 0 else a * b) = a * b := by split_ifs <;> simp [*]
lemma slt {V : Type} [AddCommMonoid V] {m n} (h : m ≤ n) (f : ℕ → V) : ∑ i ∈ range n, (if i < m then f i else 0) = ∑ i ∈ range m, f i := by
  rw [← sum_filter]; congr 1; ext; simp; omega
lemma gram2 (s t : Finset ℕ) (x : ℕ → ℝ) (L : ℕ → ℕ → ℝ) : ∑ n ∈ s, ∑ m ∈ s, x n * (∑ j ∈ t, L n j * L m j) * x m = ∑ j ∈ t, (∑ n ∈ s, x n * L n j) ^ 2 := by
  simp only [sq, sum_mul_sum]; rw [sum_rot]; simp only [mul_sum, sum_mul]; congr! 3; /-> x✝² : ℕ;  a✝² : x✝² ∈ s;  x✝¹ : ℕ;  a✝¹ : x✝¹ ∈ s;  x✝ : ℕ;  a✝ : x✝ ∈ t  ⊢ x x✝² * (L x✝² x✝ * L x✝¹ x✝) * x x✝¹ = x x✝² * L x✝² x✝ * (x x✝¹ * L x✝¹ x✝) -/ ring
lemma scoped_eq : Numerics.«scoped» = if ∀ t : ℕ, t < 2 → ∀ z : ℕ, z < nz → ∑ w ∈ range nz, |Ex t z w| * zs w ≤ 2 * Ex t z z * zs z then 1 else 0 := by
  delta Numerics.«scoped»
  extract_lets O3_s O4x_s O4y_s O4z_s V0_s GV_s Wxy_s W1_s W0_s W2_s h1_s h2_s XY_s Gl_s El_s Cl_s Mx_s Ex_s
  --> O3_s : ℕ → ℕ → ℕ → ℕ → ℕ → ℝ;  O4x_s O4y_s O4z_s : ℕ → ℕ → ℝ;  V0_s GV_s Wxy_s : ℕ → ℕ → ℕ → ℕ → ℝ
  --> W1_s W0_s W2_s h1_s h2_s : ℕ → ℕ → ℕ → ℝ;  XY_s : ℕ → ℕ → ℕ → ℕ → ℝ;  Gl_s : ℕ → ℕ → ℕ → ℕ → ℕ → ℝ
  --> El_s : ℕ → ℕ → ℕ → ℕ → ℝ;  Cl_s Mx_s Ex_s : ℕ → ℕ → ℕ → ℝ
  --> ⊢ (if ∀ t < 2, ∀ z < nz, ∑ w ∈ range nz, |Ex_s t z w| * zs w ≤ 2 * Ex_s t z z * zs z then 1 else 0) = …
  have e : O3_s = Numerics.O3 := rfl
  clear_value O3_s; subst e
  have e : O4x_s = Numerics.O4x := rfl
  clear_value O4x_s; subst e
  have e : O4y_s = Numerics.O4y := rfl
  clear_value O4y_s; subst e
  have e : O4z_s = Numerics.O4z := rfl
  clear_value O4z_s; subst e
  have e : V0_s = Numerics.V0 := rfl
  clear_value V0_s; subst e
  have e : GV_s = Numerics.GV := rfl
  clear_value GV_s; subst e
  have e : Wxy_s = Wxy := rfl
  clear_value Wxy_s; subst e
  have e : W1_s = Numerics.W1 := rfl
  clear_value W1_s; subst e
  have e : W0_s = Numerics.W0 := rfl
  clear_value W0_s; subst e
  have e : W2_s = Numerics.W2 := rfl
  clear_value W2_s; subst e
  have e : h1_s = Numerics.h1 := rfl
  clear_value h1_s; subst e
  have e : h2_s = Numerics.h2 := rfl
  clear_value h2_s; subst e
  have e : XY_s = Numerics.XY := rfl
  clear_value XY_s; subst e
  have e : Gl_s = Numerics.Gl := rfl
  clear_value Gl_s; subst e
  have e : El_s = Numerics.El := rfl
  clear_value El_s; subst e
  have e : Cl_s = Numerics.Cl := rfl
  clear_value Cl_s; subst e
  have e : Mx_s = Numerics.Mx := rfl
  clear_value Mx_s; subst e
  have e : Ex_s = Numerics.Ex := rfl
  clear_value Ex_s; subst e
  --> ⊢ (if … then 1 else 0) = if ∀ t < 2, ∀ z < nz, ∑ w ∈ range nz, |Ex t z w| * zs w ≤ 2 * Ex t z z * zs z then 1 else 0
  rfl
variable (F : FS)
include F
lemma leh_psd (t) (h : t < 2) : PK (range nz) (Mx t) := fun x => by
  have a := F.a_leh
  --> a : «scoped» = 1
  rw [scoped_eq] at a; split_ifs at a with k
  --> k : ∀ t < 2, ∀ z < nz, ∑ w ∈ range nz, |Ex t z w| * zs w ≤ 2 * Ex t z z * zs z;  a : 1 = 1
  have p (z) : 0 < zs z := pos_pos _
  let f (z w) := x z ^ 2 / zs z * (|Ex t z w| * zs w)
  let g (z w) := x z * Mx t z w * x w - x z * (∑ j ∈ range nz, Ch t z j * Ch t w j) * x w + f z w - dl w z * (x z ^ 2 / zs z * (2 * Ex t z z * zs z))
  have b (z w) : 0 ≤ g z w + g w z := by
    have c : ∑ j ∈ range nz, Ch t w j * Ch t z j = ∑ j ∈ range nz, Ch t z j * Ch t w j := sc fun _ _ => mul_comm ..
    have e : Ex t w z = Ex t z w := by rw [Ex, Ex, c, add_comm]
    have m : Mx t w z = 2 * Ex t z w + 2 * ∑ j ∈ range nz, Ch t z j * Ch t w j - Mx t z w := by rw [Ex]; /-> ⊢ Mx t w z = 2 * ((Mx t z w + Mx t w z) / 2 - ∑ j ∈ range nz, Ch t z j * Ch t w j) + … - Mx t z w -/ ring
    have := p z; have := p w
    --> this✝ : 0 < zs z;  this : 0 < zs w
    simp only [g, f, c, e, dl_comm z w]; rw [m]; unfold dl
    split_ifs with q
    --> q : w = z
    --> ⊢ 0 ≤ x z * Mx t z w * x w - (x z * ∑ j ∈ range nz, Ch t z j * Ch t w j) * x w + x z ^ 2 / zs z * (|Ex t z w| * zs w) - 1 * (x z ^ 2 / zs z * (2 * Ex t z z * zs z)) + (x w * (2 * Ex t z w + 2 * ∑ j ∈ range nz, Ch t z j * Ch t w j - Mx t z w) * x z - (x w * ∑ j ∈ range nz, Ch t z j * Ch t w j) * x z + x w ^ 2 / zs w * (|Ex t z w| * zs z) - 1 * (x w ^ 2 / zs w * (2 * Ex t w w * zs w)))
    · subst q; generalize Ex t w w = E
      --> c : ∑ j ∈ range nz, Ch t w j * Ch t w j = ∑ j ∈ range nz, Ch t w j * Ch t w j
      --> e : Ex t w w = Ex t w w
      --> m : Mx t w w = 2 * Ex t w w + 2 * ∑ j ∈ range nz, Ch t w j * Ch t w j - Mx t w w;  E : ℝ
      --> ⊢ 0 ≤ x w * Mx t w w * x w - (x w * ∑ j ∈ range nz, Ch t w j * Ch t w j) * x w + x w ^ 2 / zs w * (|E| * zs w) - 1 * (x w ^ 2 / zs w * (2 * E * zs w)) + (x w * (2 * E + 2 * ∑ j ∈ range nz, Ch t w j * Ch t w j - Mx t w w) * x w - (x w * ∑ j ∈ range nz, Ch t w j * Ch t w j) * x w + x w ^ 2 / zs w * (|E| * zs w) - 1 * (x w ^ 2 / zs w * (2 * E * zs w)))
      exact (mul_nonneg (sub_nonneg.2 (le_abs_self E)) (show 0 ≤ 2 * x w ^ 2 by positivity)).trans_eq (by field_simp; /-> ⊢ (|E| - E) * 2 * x w ^ 2 = x w ^ 2 * (Mx t w w - ∑ x ∈ range nz, Ch t w x ^ 2 + |E| - E * 2 + (2 * (E + ∑ x ∈ range nz, Ch t w x ^ 2) - Mx t w w - ∑ x ∈ range nz, Ch t w x ^ 2 + |E| - E * 2)) -/ ring)
    --> q : ¬w = z
    --> ⊢ 0 ≤ x z * Mx t z w * x w - (x z * ∑ j ∈ range nz, Ch t z j * Ch t w j) * x w + x z ^ 2 / zs z * (|Ex t z w| * zs w) - 0 * (x z ^ 2 / zs z * (2 * Ex t z z * zs z)) + (x w * (2 * Ex t z w + 2 * ∑ j ∈ range nz, Ch t z j * Ch t w j - Mx t z w) * x z - (x w * ∑ j ∈ range nz, Ch t z j * Ch t w j) * x z + x w ^ 2 / zs w * (|Ex t z w| * zs z) - 0 * (x w ^ 2 / zs w * (2 * Ex t w w * zs w)))
    generalize Ex t z w = E
    --> E : ℝ
    --> ⊢ 0 ≤ … + x z ^ 2 / zs z * (|E| * zs w) - … + (x w * (2 * E + … - Mx t z w) * x z - … + x w ^ 2 / zs w * (|E| * zs z) - …)
    have := sub_nonneg.2 (le_abs_self E); have := sub_nonneg.2 (neg_le_abs E)
    --> this✝ : 0 ≤ |E| - E;  this : 0 ≤ |E| - -E
    exact (show 0 ≤ ((|E| - E) * (x z * zs w - x w * zs z) ^ 2 + (|E| - -E) * (x z * zs w + x w * zs z) ^ 2) / (2 * zs z * zs w) by positivity).trans_eq (by field_simp; /-> ⊢ (|E| - E) * (x z * zs w - x w * zs z) ^ 2 + (|E| - -E) * (x z * zs w + x w * zs z) ^ 2 = 2 * (x z * zs w * (x w * zs z * (Mx t z w - ∑ x ∈ range nz, Ch t z x * Ch t w x) + |E| * x z * zs w - x z * zs z * 2 * 0 * Ex t z z) + x w * zs z * (x z * zs w * (2 * (E + ∑ x ∈ range nz, Ch t z x * Ch t w x) - Mx t z w - ∑ x ∈ range nz, Ch t z x * Ch t w x) + |E| * x w * zs z - zs w * x w * 2 * 0 * Ex t w w)) -/ ring)
  have c := sum_nonneg (s := range nz) fun z _ => sum_nonneg (s := range nz) fun w _ => b z w
  --> c : 0 ≤ ∑ i ∈ range nz, ∑ i_1 ∈ range nz, (g i i_1 + g i_1 i)
  simp only [sum_add_distrib] at c; rw [sum_comm (f := fun z w => g w z)] at c
  --> c : 0 ≤ ∑ x ∈ range nz, ∑ x_1 ∈ range nz, g x x_1 + ∑ y ∈ range nz, ∑ x ∈ range nz, g y x
  have d := sum_le_sum (s := range nz) fun z l => (mul_le_mul_of_nonneg_left (k t h z (mem_range.1 l)) (div_nonneg (sq_nonneg (x z)) (p z).le)).trans_eq
    (sdl (mem_range.1 l) fun _ => x z ^ 2 / zs z * (2 * Ex t z z * zs z)).symm
  --> d : ∑ i ∈ range nz, x i ^ 2 / zs i * ∑ w ∈ range nz, |Ex t i w| * zs w ≤ ∑ i ∈ range nz, ∑ r ∈ range nz, dl r i * (x i ^ 2 / zs i * (2 * Ex t i i * zs i))
  simp only [g, f, sum_sub_distrib, sum_add_distrib, gram2] at c
  simp only [mul_sum] at d
  --> d : ∑ x_1 ∈ range nz, ∑ i ∈ range nz, x x_1 ^ 2 / zs x_1 * (|Ex t x_1 i| * zs i) ≤ …
  linarith [sum_nonneg (s := range nz) fun j _ => sq_nonneg (∑ n ∈ range nz, x n * Ch t n j)]
lemma Cc_eq (t) {v w} (a : v < nC) (b : w < nC) : Cc t v w = cf t d1 (vC t v) (vC t w) := by
  have G (i k l) {j} (h : j < NP) : Gc0 t i k j l = cf t d1 (bas et0 i k) (bas et0 j l) := by
    have e (e : ℕ) : GT i j e = G0 i 1 j e 0 + td * G0 i 1 j e 1 := by simp [GT, GT0, G0, kd, sum_range_succ]; ring
    have e : 2 * tc * (GT i j 0 + pm t * (sgn j 1 * GT i j 1)) = tc * (Gr t i 1 j 0 + tc * Gr t i 1 j 1 / d1) := by simp only [e, Gr, td]; /-> ⊢ 2 * tc * (G0 i 1 j 0 0 + tc / d1 * G0 i 1 j 0 1 + pm t * (sgn j 1 * (G0 i 1 j 1 0 + tc / d1 * G0 i 1 j 1 1))) = tc * (2 * (G0 i 1 j 0 0 + pm t * (sgn j 1 * G0 i 1 j 1 0)) + tc * (2 * (G0 i 1 j 0 1 + pm t * (sgn j 1 * G0 i 1 j 1 1))) / d1) -/ ring
    rw [Gc0, e]; unfold bas; split_ifs <;> simp [cf_def, et0, Gr_eq F h]; /-> h✝¹ : k = 0;  h✝ : l = 0  ⊢ tc * ((ip ((so t) (Pr i 0 1))) ((so t) (Pr j 0 0)) + tc * (ip ((so t) (Pr i 0 1))) ((so t) (Pr j 0 1)) / d1) = tc * (ip ((so t) (Pr i 0 1))) ((so t) (Pr j 0 0)) + tc * (tc * (ip ((so t) (Pr i 0 1))) ((so t) (Pr j 0 1))) / d1 -/ ring
  have E (i k) {w} (h : w < nC) : Ec0 t w i k = cf t d1 (bas et0 i k) (vC t w) := by
    simp only [Ec0, skip, Gc1, ite_self, vC, cf_r]; /-> ⊢ ∑ x ∈ range (cl w), ∑ x_1 ∈ range 2, cz t w x x_1 * Gc0 t i k (ci w x) x_1 = ∑ i_1 ∈ range (cl w), ∑ k_1 ∈ range 2, cz t w i_1 k_1 * ((cf t d1) (bas et0 i k)) (bas et0 (ci w i_1) k_1) -/ exact sc fun n a => sc fun l _ => by rw [G _ _ _ (F.a_ci w h n a)]
  have G2 (i k j l : ℕ) : Gc0 t i k j l = Gc2 0 i k j l + pm t * Gc2 1 i k j l := by
    simp only [Gc0, Gc2, Gr, tc2, td2, te2, show sgn j 0 = 1 from rfl]; split_ifs <;> ring
  have z (w n k : ℕ) (b : ℝ) : (if czz w n k = 0 then 0 else cz 0 w n k * b) = cz 0 w n k * b := by
    unfold czz; /-> ⊢ (if (if cl w ≤ n then 1 else if cz 0 w n k = 0 then 0 else 1) = 0 then 0 else cz 0 w n k * b) = cz 0 w n k * b -/ split_ifs <;> first | rfl | contradiction | simp only [‹cz 0 w n k = 0›, zero_mul]
  have y {w : ℕ} (h : ¬w < nv) (n k) : cz t w n k = cz 0 w n k := by simp only [cz, if_neg h]
  have E2 {w : ℕ} (h : ¬w < nv) (i k) : Ec0 t w i k = EcL 0 w i k + pm t * EcL 1 w i k := by
    simp only [Ec0, EcL, skip, z, if_neg h, y h, G2, mul_sum, ← sum_add_distrib]; /-> ⊢ ∑ x ∈ range (cl w), ∑ x_1 ∈ range 2, cz 0 w x x_1 * (Gc2 0 i k (ci w x) x_1 + pm t * Gc2 1 i k (ci w x) x_1) = ∑ x ∈ range (cl w), ∑ x_1 ∈ range 2, (cz 0 w x x_1 * Gc2 0 i k (ci w x) x_1 + pm t * (cz 0 w x x_1 * Gc2 1 i k (ci w x) x_1)) -/ exact sc fun _ _ => sc fun _ _ => by ring
  have E1 (w i k : ℕ) : Ec1 t w i k = Ec0 t w i k := by
    unfold Ec1 EcM; split_ifs with h
    --> h : w < nv  ⊢ Ec0 t w i k = Ec0 t w i k
    · rfl
    --> h : ¬w < nv  ⊢ EcL 0 w i k + pm t * EcL 1 w i k = Ec0 t w i k
    · rw [E2 h]
  have C1 {v w : ℕ} (l : v ≤ w) : Cc0 t v w = ∑ n ∈ range (cl v), ∑ k ∈ range 2, cz t v n k * Ec0 t w (ci v n) k := by
    unfold Cc0; split_ifs with h
    --> h : v < nv  ⊢ ∑ n ∈ range (cl v), ∑ k ∈ range 2, cz t v n k * Ec1 t w (ci v n) k = …
    · simp only [E1]
    --> h : ¬v < nv
    --> ⊢ CcL 0 v w + pm t * CcL 1 v w = ∑ n ∈ range (cl v), ∑ k ∈ range 2, cz t v n k * Ec0 t w (ci v n) k
    simp only [CcL, if_pos (And.intro (not_lt.1 h) l), z, y h, E2 (show ¬w < nv by omega), mul_sum, ← sum_add_distrib]; /-> ⊢ ∑ x ∈ range (cl v), ∑ x_1 ∈ range 2, (cz 0 v x x_1 * EcL 0 w (ci v x) x_1 + pm t * (cz 0 v x x_1 * EcL 1 w (ci v x) x_1)) = ∑ x ∈ range (cl v), ∑ x_1 ∈ range 2, cz 0 v x x_1 * (EcL 0 w (ci v x) x_1 + pm t * EcL 1 w (ci v x) x_1) -/ exact sc fun _ _ => sc fun _ _ => by ring
  have C {v w} (h : w < nC) (l : v ≤ w) : Cc0 t v w = cf t d1 (vC t v) (vC t w) := by
    simp only [C1 l, E _ _ h, vC, cf_l]
  unfold Cc; split_ifs with l
  --> l : v ≤ w  ⊢ Cc0 t v w = ((cf t d1) (vC t v)) (vC t w)
  · exact C b l
  --> l : ¬v ≤ w  ⊢ Cc0 t w v = ((cf t d1) (vC t v)) (vC t w)
  · rw [C a (by omega), cf_comm t d1 (vC_adm ..) (vC_adm ..)]
lemma crude {f} {d : Fin 3 → C} (D : ∀ k, HasD k f (d k)) : 0 ≤ hf tau WW da f d + ∑ t ∈ range 2, ∑ j ∈ range nv, ip (up t j) f ^ 2 := by
  let l (t m) := ip (so t (gk (nV + m))) f
  let v (t m) := ∑ j ∈ range nv, Kc t m j • vC t j + cw m • vC t (nv + m)
  let a (t) := ∑ m ∈ range nL, l t m • v t m
  obtain ⟨g, e, -, -, h⟩ := leh3 (a := a) (fun t => sum_mem fun m _ => Submodule.smul_mem _ _ (add_mem (sum_mem fun j _ => Submodule.smul_mem _ _ (vC_adm t j)) (Submodule.smul_mem _ _ (vC_adm ..)))) (map_zero _) F.a_pr.2.2.1 D
  --> g : C;  e : Fin 3 → C
  --> h : hf tc 0 0 g e + ∑ s ∈ range 2, (2 * (ip ((so s) (a s).2.2)) f - ((cf s d1) (a s)) (a s)) ≤ hf tc 0 (0 + d1) f d
  have p : 0 ≤ hf tc 0 0 g e := by simpa [hf] using mul_nonneg (half_pos F.a_tc).le (sum_nonneg fun k _ => ip_pos (e k))
  have q (t) (ht : t < 2) : ∑ m ∈ range nL, cw m * l t m ^ 2 - ∑ j ∈ range nv, ip (up t j) f ^ 2 ≤ 2 * ip (so t (a t).2.2) f - cf t d1 (a t) (a t) := by
    have r := F.a_crude t ht (l t)
    simp only [mul_sub, sub_mul, sum_sub_distrib, gram2] at r
    have u1 (j) (h : j ∈ range nv) : j < nC := (mem_range.1 h).trans_le (Nat.le_add_right ..)
    have u2 (j) (h : j < nL) : nv + j < nC := Nat.add_lt_add_left h _
    have e1 : ∑ n ∈ range nL, ∑ m ∈ range nL, l t n * Ce t n m * l t m = cf t d1 (a t) (a t) := by
      rw [bil_sum]; refine sc fun n hn => sc fun m hm => ?_
      --> n : ℕ;  hn : n < nL;  m : ℕ;  hm : m < nL
      --> ⊢ l t n * Ce t n m * l t m = l t n * ((cf t d1) (v t n)) (v t m) * l t m
      have k (w) (h : w < nC) : Cd t m w = cf t d1 (vC t w) (v t m) := by
        simp +contextual only [Cd, Cc_eq F t h, u1, u2 m hm, v, map_add, map_sum, map_smul, smul_eq_mul]
      generalize v t m = z at k
      --> z : C × C × C;  k : ∀ w < nC, Cd t m w = ((cf t d1) (vC t w)) z
      --> ⊢ l t n * Ce t n m * l t m = l t n * ((cf t d1) (v t n)) z * l t m
      simp +contextual only [Ce, k, u1, u2 n hn]; /-> ⊢ l t n * (∑ x ∈ range nv, Kc t n x * ((cf t d1) (vC t x)) z + cw n * ((cf t d1) (vC t (nv + n))) z) * l t m = … -/ simp [v]
    have e2 : ip (so t (a t).2.2) f = ∑ j ∈ range nv, (∑ m ∈ range nL, l t m * Kc t m j) * ip (up t j) f + ∑ m ∈ range nL, cw m * l t m ^ 2 := by
      simp only [sum_mul]; rw [sum_comm, ← sum_add_distrib]
      --> ⊢ (ip ((so t) (a t).2.2)) f = ∑ x ∈ range nL, (∑ x_1 ∈ range nv, l t x * Kc t x x_1 * (ip (up t x_1)) f + cw x * l t x ^ 2)
      simp only [a, v, Prod.snd_sum, Prod.smul_snd, Prod.snd_add, map_add, map_sum, map_smul, LinearMap.add_apply, LinearMap.sum_apply, LinearMap.smul_apply, smul_eq_mul, mul_add, mul_sum]
      --> ⊢ ∑ x ∈ range nL, (∑ i ∈ range nv, l t x * (Kc t x i * (ip ((so t) (vC t i).2.2)) f) + l t x * (cw x * (ip ((so t) (vC t (nv + x)).2.2)) f)) = …
      refine sc fun m hm => congrArg₂ _ (sc fun j hj => ?_) ?_
      --> m : ℕ;  hm : m < nL;  j : ℕ;  hj : j < nv
      --> ⊢ l t m * (Kc t m j * (ip ((so t) (vC t j).2.2)) f) = l t m * Kc t m j * (ip (up t j)) f
      · simp only [vC, vec2, cl, ci, cz, hj, if_true, one_ne_zero, if_false, up, mul_assoc]
      --> m : ℕ;  hm : m < nL  ⊢ l t m * (cw m * (ip ((so t) (vC t (nv + m)).2.2)) f) = cw m * l t m ^ 2
      · simp [vC, vec2, cl, ci, cz, kr, Pr_gk F (Nat.add_lt_add_left hm _), l]; /-> ⊢ (ip ((so t) (gk (nV + m)))) f * (cw m * (ip ((so t) (gk (nV + m)))) f) = cw m * (ip ((so t) (gk (nV + m)))) f ^ 2 -/ ring
    have e3 : ∑ n ∈ range nL, ∑ m ∈ range nL, l t n * (kr m n * cw n) * l t m = ∑ m ∈ range nL, cw m * l t m ^ 2 := sc fun n h => by simp [kr, h]; /-> n : ℕ;  h : n < nL  ⊢ l t n * cw n * l t n = cw n * l t n ^ 2 -/ ring
    have := sum_nonneg (s := range nv) fun j _ => sq_nonneg ((∑ m ∈ range nL, l t m * Kc t m j) + ip (up t j) f)
    --> this : 0 ≤ ∑ i ∈ range nv, (∑ m ∈ range nL, l t m * Kc t m i + (ip (up t i)) f) ^ 2
    simp only [add_sq, sum_add_distrib, mul_assoc, ← mul_sum] at this; /-> this : 0 ≤ ∑ x ∈ range nv, (∑ m ∈ range nL, l t m * Kc t m x) ^ 2 + 2 * ∑ i ∈ range nv, (∑ m ∈ range nL, l t m * Kc t m i) * (ip (up t i)) f + ∑ x ∈ range nv, (ip (up t x)) f ^ 2 -/ linarith
  have r := rough F D
  --> r : hf tc 0 (0 + d1) f d - ∑ t ∈ range 2, ∑ m ∈ range nL, cw m * (ip ((so t) (gk (nV + m)))) f ^ 2 ≤ hf tau WW da f d
  simp only [sr2] at r h ⊢; linarith [q 0 two_pos, q 1 one_lt_two]
lemma Cl_eq (t z w) : Cl t z w = cf t d2 (vL t z) (vL t w) := by
  rw [Cl, vL, cf_l]; refine sc fun i a => sc fun k _ => congrArg _ ?_
  --> i : ℕ;  a : i < nt;  k : ℕ;  x✝ : k < 2  ⊢ El t w i k = ((cf t d2) (bas eta i k)) (vL t w)
  rw [El, vL, cf_r]; refine sc fun j b => sc fun l _ => congrArg _ ?_
  --> j : ℕ;  b : j < nt;  l : ℕ;  x✝ : l < 2  ⊢ Gl t i k j l = ((cf t d2) (bas eta i k)) (bas eta j l)
  rw [Gl, h1_eq F b a, ip_comm]
  --> ⊢ (if k = 0 then if l = 0 then h1 t i j + h2 t i j / d2 else -h1 t i j / d2 else (if l = 0 then -(ip (sp t i)) ((so t) (eta j)) else S t i j) / d2) = …
  unfold bas; /-> ⊢ … = ((cf t d2) (if k = 0 then (Pr i 0 0, eta i, 0) else (0, 0, Pr i 0 0))) (if l = 0 then (Pr j 0 0, eta j, 0) else (0, 0, Pr j 0 0)) -/ split_ifs <;> simp [cf_def, h1_eq F a b, h2_eq F a b, S_eq F b, sp]
lemma Wc_eq {t w} (h : t < 2) (k : w < nz) : ∑ i ∈ range nt, Wc t i w • sp t i = ww t w := by
  have c (p) : ∑ i ∈ range nt, Cu (2 * p + t) i • sp t i = uu (2 * p + t) := by
    simp only [Cu, ite_smul, zero_smul, slt (F.a_sz.1.trans F.a_sz.2.1), uu, dm2 p h]
  unfold Wc ww; split_ifs
  --> h✝ : w < H  ⊢ ∑ x ∈ range nt, Cu (2 * w + t) x • sp t x = uu (2 * w + t)
  · apply c
  --> h✝¹ : ¬w < H;  h✝ : w < n1  ⊢ ∑ x ∈ range nt, Up t (w - H) x • sp t x = up t (w - H)
  · simp [up, sp]
  --> h✝¹ : ¬w < H;  h✝ : ¬w < n1
  --> ⊢ ∑ x ∈ range nt, (kr x (w - n1) - ∑ p ∈ range H, B0 t (w - n1) p * Cu (2 * p + t) x) • sp t x = qq t (w - n1)
  have : w - n1 < nt := eT F (by unfold nz at k; /-> k : w < n1 + ne  ⊢ w - n1 < ne -/ omega)
  simp only [sub_smul, sum_sub_distrib, sum_smul, mul_smul]; rw [sum_comm]
  --> ⊢ ∑ x ∈ range nt, kr x (w - n1) • sp t x - ∑ y ∈ range H, ∑ x ∈ range nt, B0 t (w - n1) y • Cu (2 * y + t) x • sp t x = qq t (w - n1)
  simp [← smul_sum, c, kr, this, qq, pp]
lemma sharp {f} {d : Fin 3 → C} (D : ∀ k, HasD k f (d k)) (y : ℕ → ℕ → ℝ) :
    ∑ t ∈ range 2, (∑ p ∈ range H, ∑ q ∈ range H, ip (uu (2 * p + t)) f * hp t p q * ip (uu (2 * q + t)) f +
      2 * ∑ a ∈ range ne, y t a * ip (qq t a) f - ∑ a ∈ range ne, ∑ b ∈ range ne, y t a * R t a b * y t b) ≤ hf tau WW (da + d2) f d := by
  let x (t w) := if w < n1 then ip (ww t w) f else y t (w - n1)
  let a (t) := ∑ z ∈ range nz, x t z • vL t z
  obtain ⟨g, e, D', o, h⟩ := leh3 (τ := tau) (δ := da) (a := a) (fun t => sum_mem fun m _ => Submodule.smul_mem _ _ (vec_adm (fun _ => rfl) ..)) (WW_mir F) F.a_pr.2.2.2.1 D
  --> g : C;  e : Fin 3 → C;  D' : ∀ (k : Fin 3), HasD k g (e k)
  --> o : ∀ t < 2, ∀ (u : C), (ip ((so t) u)) g = (ip ((so t) u)) f - (ip ((so t) u)) ((so t) (a t).1)
  --> h : hf tau WW da g e + ∑ s ∈ range 2, (2 * (ip ((so s) (a s).2.2)) f - ((cf s d2) (a s)) (a s)) ≤ hf tau WW (da + d2) f d
  refine le_trans ?_ ((add_le_add_left (neg_le_iff_add_nonneg.2 (crude F D')) _).trans h)
  --> ⊢ … ≤ -∑ t ∈ range 2, ∑ j ∈ range nv, (ip (up t j)) g ^ 2 + ∑ s ∈ range 2, (2 * (ip ((so s) (a s).2.2)) f - ((cf s d2) (a s)) (a s))
  rw [← sum_neg_distrib, ← sum_add_distrib]; refine sum_le_sum fun t ht => ?_
  --> t : ℕ;  ht : t ∈ range 2
  --> ⊢ … - … ≤ -∑ j ∈ range nv, (ip (up t j)) g ^ 2 + (2 * (ip ((so t) (a t).2.2)) f - ((cf t d2) (a t)) (a t))
  rw [mem_range] at ht
  --> ht : t < 2
  have r := leh_psd F t ht (x t)
  have N1 : n1 = H + nv := rfl
  have N2 : nz = n1 + ne := rfl
  simp only [Mx, Ml, mul_add, add_mul, sum_add_distrib, mul_sub, sub_mul, sum_sub_distrib, gram2, Cl_eq F, ← bil_sum] at r
  have e1 : ∑ j ∈ range nv, (∑ z ∈ range nz, x t z * Dv t z j) ^ 2 = ∑ j ∈ range nv, ip (up t j) g ^ 2 := by
    refine sc fun j hj => congrArg (· ^ 2) (Eq.trans ?_ (o t ht _).symm)
    --> j : ℕ;  hj : j < nv
    --> ⊢ ∑ z ∈ range nz, x t z * Dv t z j = (ip ((so t) (∑ i ∈ range nt, Up t j i • Pr i 0 0))) f - (ip ((so t) (∑ i ∈ range nt, Up t j i • Pr i 0 0))) ((so t) (a t).1)
    simp only [Dv, mul_sub, sum_sub_distrib]; rw [← up]; congr 1
    --> ⊢ ∑ x_1 ∈ range nz, x t x_1 * kr x_1 (H + j) = (ip (up t j)) f
    · simp [kr, show H + j < nz by omega, x, ww, show H + j < n1 by omega]
    --> ⊢ ∑ x_1 ∈ range nz, x t x_1 * ∑ i ∈ range nt, X t x_1 i * SU t j i = (ip (up t j)) ((so t) (a t).1)
    simp only [a, Prod.fst_sum, Prod.smul_fst, vL, vec1, map_sum, map_smul, smul_eq_mul]
    --> ⊢ … = ∑ x_1 ∈ range nz, x t x_1 * ∑ x ∈ range nt, XY t x_1 x 0 * (ip (up t j)) ((so t) (Pr x 0 0))
    refine sc fun z _ => congrArg _ (sc fun i hi => congrArg _ ?_)
    --> z : ℕ;  x✝ : z < nz;  i : ℕ;  hi : i < nt  ⊢ SU t j i = (ip (up t j)) ((so t) (Pr i 0 0))
    simp [SU, S_eq F hi, up, sp]
  have e2 : 2 * ip (so t (a t).2.2) f = ∑ z ∈ range nz, ∑ w ∈ range nz, x t z * (if w < n1 then 2 * K t z w else 0) * x t w + 2 * ∑ a ∈ range ne, y t a * ip (qq t a) f := by
    have k (z) (hz : z < nz) : so t (vL t z).2.2 = ∑ w ∈ range n1, K t z w • ww t w + if z < n1 then 0 else ww t z := by
      simp only [vL, vec2, XY, one_ne_zero, if_false, map_sum, map_smul, add_smul, sum_add_distrib, map_add, sum_smul, mul_smul]; congr 1
      --> ⊢ ∑ x ∈ range nt, ∑ x_1 ∈ range n1, K t z x_1 • Wc t x x_1 • (so t) (Pr x 0 0) = ∑ w ∈ range n1, K t z w • ww t w
      · rw [sum_comm]; /-> ⊢ ∑ y ∈ range n1, ∑ x ∈ range nt, K t z y • Wc t x y • (so t) (Pr x 0 0) = ∑ w ∈ range n1, K t z w • ww t w -/ exact sc fun w hw => by rw [← Wc_eq F ht (by omega), smul_sum]; /-> w : ℕ;  hw : w < n1  ⊢ ∑ x ∈ range nt, K t z w • Wc t x w • (so t) (Pr x 0 0) = ∑ x ∈ range nt, K t z w • Wc t x w • sp t x -/ rfl
      --> ⊢ ∑ x ∈ range nt, (if z < n1 then 0 else Wc t x z) • (so t) (Pr x 0 0) = if z < n1 then 0 else ww t z
      split_ifs
      --> h✝ : z < n1  ⊢ ∑ x ∈ range nt, 0 • (so t) (Pr x 0 0) = 0
      · simp
      --> h✝ : ¬z < n1  ⊢ ∑ x ∈ range nt, Wc t x z • (so t) (Pr x 0 0) = ww t z
      · exact Wc_eq F ht hz
    rw [show ∑ a ∈ range ne, y t a * ip (qq t a) f = ∑ z ∈ range nz, x t z * ip (if z < n1 then 0 else ww t z) f by
      rw [nz, sum_range_add, sum_eq_zero (s := range n1) fun z h => by simp [mem_range.1 h], zero_add]
      --> ⊢ … = ∑ x_1 ∈ range ne, x t (n1 + x_1) * (ip (if n1 + x_1 < n1 then 0 else ww t (n1 + x_1))) f
      exact sc fun a _ => by simp [x, ww, show ¬n1 + a < H by omega]]
    --> ⊢ 2 * (ip ((so t) (a t).2.2)) f = … + 2 * ∑ z ∈ range nz, x t z * (ip (if z < n1 then 0 else ww t z)) f
    simp only [a, Prod.snd_sum, Prod.smul_snd, map_sum, map_smul, LinearMap.sum_apply, mul_sum, ← sum_add_distrib]
    --> ⊢ ∑ i ∈ range nz, 2 * (x t i • ip ((so t) (vL t i).2.2)) f = ∑ x_1 ∈ range nz, (∑ w ∈ range nz, (x t x_1 * if w < n1 then 2 * K t x_1 w else 0) * x t w + 2 * (x t x_1 * (ip (if x_1 < n1 then 0 else ww t x_1)) f))
    refine sc fun z hz => ?_
    --> z : ℕ;  hz : z < nz
    --> ⊢ 2 * (x t z • ip ((so t) (vL t z).2.2)) f = ∑ w ∈ range nz, (x t z * if w < n1 then 2 * K t z w else 0) * x t w + 2 * (x t z * (ip (if z < n1 then 0 else ww t z)) f)
    simp only [k z hz, mul_ite, ite_mul, mul_zero, zero_mul, slt (show n1 ≤ nz by omega), map_add, map_sum, map_smul, LinearMap.add_apply, LinearMap.sum_apply, LinearMap.smul_apply, smul_eq_mul, mul_add, mul_sum]
    --> ⊢ ∑ i ∈ range n1, 2 * (x t z * (K t z i * (ip (ww t i)) f)) + … = ∑ i ∈ range n1, x t z * (2 * K t z i) * x t i + 2 * (x t z * (ip (if z < n1 then 0 else ww t z)) f)
    congr 1; refine sc fun w hw => ?_
    --> w : ℕ;  hw : w < n1  ⊢ 2 * (x t z * (K t z w * (ip (ww t w)) f)) = x t z * (2 * K t z w) * x t w
    rw [show x t w = _ from if_pos hw]; /-> ⊢ 2 * (x t z * (K t z w * (ip (ww t w)) f)) = x t z * (2 * K t z w) * (ip (ww t w)) f -/ ring
  have e3 : ∑ z ∈ range nz, ∑ w ∈ range nz, x t z * (if z < H ∧ w < H then hp t z w else 0) * x t w = ∑ p ∈ range H, ∑ q ∈ range H, ip (uu (2 * p + t)) f * hp t p q * ip (uu (2 * q + t)) f := by
    simp only [ite_and, mul_ite, ite_mul, mul_zero, zero_mul, sum_ite_irrel, sum_const_zero, slt (show H ≤ nz by omega)]
    --> ⊢ ∑ i ∈ range H, ∑ i_1 ∈ range H, x t i * hp t i i_1 * x t i_1 = …
    exact sc fun p a => sc fun q b => by simp only [x, ww, a, b, show p < n1 by omega, show q < n1 by omega, if_true]
  have e4 : ∑ z ∈ range nz, ∑ w ∈ range nz, x t z * (if z < n1 ∨ w < n1 then 0 else R t (z - n1) (w - n1)) * x t w = ∑ a ∈ range ne, ∑ b ∈ range ne, y t a * R t a b * y t b := by
    rw [nz, sum_range_add, sum_eq_zero (s := range n1) fun z h => by simp [mem_range.1 h], zero_add]; refine sc fun a _ => ?_
    --> o : ∀ t < 2, ∀ (u : C), (ip ((so t) u)) g = (ip ((so t) u)) f - (ip ((so t) u)) ((so t) (a✝ t).1)
    --> h : hf tau WW da g e + ∑ s ∈ range 2, (2 * (ip ((so s) (a✝ s).2.2)) f - ((cf s d2) (a✝ s)) (a✝ s)) ≤ hf tau WW (da + d2) f d
    --> e2 : 2 * (ip ((so t) (a✝ t).2.2)) f = …;  a : ℕ;  x✝ : a < ne
    --> ⊢ ∑ w ∈ range (n1 + ne), (x t (n1 + a) * if n1 + a < n1 ∨ w < n1 then 0 else R t (n1 + a - n1) (w - n1)) * x t w = …
    rw [sum_range_add, sum_eq_zero (s := range n1) fun z h => by simp [mem_range.1 h]]; /-> ⊢ 0 + ∑ x_1 ∈ range ne, (x t (n1 + a) * if n1 + a < n1 ∨ n1 + x_1 < n1 then 0 else R t (n1 + a - n1) (n1 + x_1 - n1)) * x t (n1 + x_1) = … -/ simp [x]
  linarith
omit F in
def AA (ω : ℕ → ℕ → C) (g : C → C → ℝ) : ℝ := ∑ t ∈ range 2, (∑ p ∈ range H, ∑ q ∈ range H, hp t p q * g (uu (2 * p + t)) (uu (2 * q + t)) +
  ∑ a ∈ range ne, ∑ b ∈ range ne, R t a b * g (ω t a) (ω t b))
macro "spn" : tactic => `(tactic| repeat' (first | with_reducible exact Spn.ev _ _ | with_reducible refine Spn.add ?_ ?_ | with_reducible refine Spn.sum _ fun _ => ?_ | with_reducible refine Spn.mul _ ?_))
lemma one {ω : ℕ → ℕ → C} (h : ∀ t < 2, ∀ a < ne, qq t a = ∑ b ∈ range ne, R t a b • ω t b) : One tau WW (da + d2) (AA ω) := by
  refine ⟨by unfold AA; spn, fun f d D => le_of_eq_of_le (sc fun t ht => ?_) (sharp F D fun t a => ip (ω t a) f)⟩
  --> f : C;  d : Fin 3 → C;  D : ∀ (k : Fin 3), HasD k f (d k);  t : ℕ;  ht : t < 2  ⊢ (long)
  rw [add_sub_assoc, mul_sum, ← sum_sub_distrib]
  --> ⊢ ∑ p ∈ range H, ∑ q ∈ range H, hp t p q * (fun a b => (ip a) f * (ip b) f) (uu (2 * p + t)) (uu (2 * q + t)) + ∑ a ∈ range ne, ∑ b ∈ range ne, R t a b * (fun a b => (ip a) f * (ip b) f) (ω t a) (ω t b) = ∑ p ∈ range H, ∑ q ∈ range H, (ip (uu (2 * p + t))) f * hp t p q * (ip (uu (2 * q + t))) f + ∑ x ∈ range ne, (2 * ((ip (ω t x)) f * (ip (qq t x)) f) - ∑ b ∈ range ne, (ip (ω t x)) f * R t x b * (ip (ω t b)) f)
  refine congrArg₂ _ (sc fun _ _ => sc fun _ _ => by ring) (sc fun a ha => ?_)
  --> a : ℕ;  ha : a < ne
  --> ⊢ … = 2 * ((ip (ω t a)) f * (ip (qq t a)) f) - ∑ b ∈ range ne, (ip (ω t a)) f * R t a b * (ip (ω t b)) f
  rw [h t ht a ha, LinearMap.map_sum₂, mul_sum, mul_sum, ← sum_sub_distrib]; /-> ⊢ … = ∑ x ∈ range ne, (2 * ((ip (ω t a)) f * (ip (R t a x • ω t x)) f) - (ip (ω t a)) f * R t a x * (ip (ω t x)) f) -/ exact sc fun _ _ => by simp; /-> x✝ : x✝¹ < ne  ⊢ R t a x✝¹ * ((ip (ω t a)) f * (ip (ω t x✝¹)) f) = 2 * ((ip (ω t a)) f * (R t a x✝¹ * (ip (ω t x✝¹)) f)) - (ip (ω t a)) f * R t a x✝¹ * (ip (ω t x✝¹)) f -/ ring
lemma SC_eq {t} (h : t < 2) (p i) : SC t p i = ip (sp t i) (uu (2 * p + t)) := by
  rw [SC, uu, map_sum, (dm2 p h).2]; /-> ⊢ ∑ j ∈ range np, Cf (2 * p + t) j * S t i j = ∑ x ∈ range np, (ip (sp t i)) (Cf (2 * p + t) x • sp t x) -/ exact sc fun j a => by simp [S_eq F (eT F (pE F a))]
lemma Su_eq {t} (h : t < 2) (p q) : Su t p q = ip (uu (2 * p + t)) (uu (2 * q + t)) := by
  rw [Su, uu, (dm2 p h).2]; /-> ⊢ ∑ i ∈ range np, Cf (2 * p + t) i * SC t q i = (ip (∑ i ∈ range np, Cf (2 * p + t) i • sp t i)) (uu (2 * q + t)) -/ simp [SC_eq F h]
lemma sub1 : Sub1 M uu := fun x => by
  have z (p q) : ip (uu (2 * p + 0)) (uu (2 * q + 1)) = 0 := by
    rw [uu, uu, bil_sum]; refine sum_eq_zero fun _ _ => sum_eq_zero fun _ _ => ?_
    --> x✝² : x✝³ ∈ range np;  x✝ : x✝¹ ∈ range np
    --> ⊢ Cf (2 * p + 0) x✝³ * (ip (sp ((2 * p + 0) % 2) x✝³)) (sp ((2 * q + 1) % 2) x✝¹) * Cf (2 * q + 1) x✝¹ = 0
    simp only [dm2 p two_pos, dm2 q one_lt_two, sp, so_def, sn0, sn1, map_add, map_smul, LinearMap.add_apply, LinearMap.smul_apply, ip_mir, mir_mir, smul_eq_mul]; /-> ⊢ Cf (2 * p + 0) x✝³ * ((ip (Pr x✝³ 0 0)) (Pr x✝¹ 0 0) + 1 * (ip (Pr x✝³ 0 0)) (mir (Pr x✝¹ 0 0)) + -1 * ((ip (Pr x✝³ 0 0)) (mir (Pr x✝¹ 0 0)) + 1 * (ip (Pr x✝³ 0 0)) (Pr x✝¹ 0 0))) * Cf (2 * q + 1) x✝¹ = 0 -/ ring
  have y (p q) : dl (2 * p + 0) (2 * q + 1) = 0 := if_neg (by omega)
  have w (p q t) : dl (2 * p + t) (2 * q + t) = kr p q := by simp [dl, kr]
  simp only [M, sum2, sr2, z, y, w, (ip_comm _ _).trans (z _ _), (dl_comm _ _).trans (y _ _), ← Su_eq F two_pos, ← Su_eq F one_lt_two]
  --> ⊢ 0 ≤ ∑ x_1 ∈ range H, (∑ x_2 ∈ range H, x (2 * x_1 + 0) * (kr x_1 x_2 - Su 0 x_1 x_2) * x (2 * x_2 + 0) + ∑ x_2 ∈ range H, x (2 * x_1 + 0) * (0 - 0) * x (2 * x_2 + 1)) + ∑ x_1 ∈ range H, (∑ x_2 ∈ range H, x (2 * x_1 + 1) * (0 - 0) * x (2 * x_2 + 0) + ∑ x_2 ∈ range H, x (2 * x_1 + 1) * (kr x_1 x_2 - Su 1 x_1 x_2) * x (2 * x_2 + 1))
  simpa using add_nonneg (F.a_sub 0 two_pos fun p => x (2 * p)) (F.a_sub 1 one_lt_two fun p => x (2 * p + 1))
end P
end

noncomputable section
open MeasureTheory Finset Real Numerics
namespace P
set_option maxHeartbeats 400000
lemma kt_pos (k) : 0 ≤ kt k := by unfold kt; split_ifs; /-> h✝ : k = 0  ⊢ 0 ≤ 0 -/ exacts [le_rfl, (ra_pos ..).le]
lemma kk_eq (x) : kk x = ∑ k ∈ range (nk + 1), kc k * G3 (kt k) x.1 x.2 := by
  rw [sum_range_succ', add_comm]; /-> ⊢ kk x = kc 0 * G3 (kt 0) x.1 x.2 + ∑ k ∈ range nk, kc (k + 1) * G3 (kt (k + 1)) x.1 x.2 -/ simp [kk, rad, rn, kc, kt, G3]
lemma kb : BC kk := by rw [funext kk_eq]; /-> ⊢ BC fun x => ∑ k ∈ range (nk + 1), kc k * G3 (kt k) x.1 x.2 -/ exact .sum _ fun k => (BC.const _).mul (G3_bc (kt_pos k))
def KF := kf kb
lemma KF_comm (f g) : KF f g = KF g f := kf_comm ..
lemma KF_eq (f g) : KF f g = ∑ k ∈ range (nk + 1), kc k * kf (G3_bc (kt_pos k)) f g := by
  simp only [KF, kf_def, ← integral_const_mul]
  --> ⊢ ∫ (x : Space × Space), kk x * f x * g x = ∑ k ∈ range (nk + 1), ∫ (a : Space × Space), kc k * (G3 (kt k) a.1 a.2 * f a * g a)
  rw [← integral_finset_sum _ fun k _ => (((G3_bc (kt_pos k)).mul f.bc).imul g.int).const_mul _]
  --> ⊢ … = ∫ (a : Space × Space), ∑ i ∈ range (nk + 1), kc i * (G3 (kt i) a.1 a.2 * f a * g a)
  simp only [kk_eq, sum_mul, mul_assoc]
lemma KF_sw (f g) : KF (sw f) g = KF f (sw g) := kf_pull kb Prod.swap continuous_swap Measure.measurePreserving_swap (fun x => by simp [kk, norm_sub_rev]) f (sw g)
lemma KF_mir (f g) : KF (mir2 f) g = KF f (mir2 g) := by
  conv_lhs => rw [← mir2_mir2 g]
  --> ⊢ (KF (mir2 f)) (mir2 (mir2 g)) = (KF f) (mir2 g)
  exact kf_pull kb _ _ _ (fun x => by rw [kk, kk, ← Rf.norm_map (x.1 - x.2), map_sub]; rfl) _ _
lemma eri0_eq (x y z) : eri0 x y z = ∑ k ∈ range (nk + 1), kc k * (O5k x k * O5k y k * O5k z k) := by
  have a {s x} (h : tag s / 2 = x) (k) : O5 s k = O5k x k := by
    refine congrArg (O5k · k) ?_
    --> ⊢ unslot s = x
    simp only [tag] at h; /-> h : (2 * unslot s + if odd (unslot s / nce % 3) (unslot s / nce / 3) (unslot s % nce) = 1 ∧ ∑ k ∈ range (nk + 1), |O5 s k| = 0 then 1 else 0) / 2 = x -/ split_ifs at h <;> omega
  have b {s x} (h : tag s = 2 * x + 1) (k) (l : k ∈ range (nk + 1)) : O5k x k = 0 := by
    rw [← a (s := s) (by omega)]
    --> ⊢ O5 s k = 0
    simp only [tag] at h; split_ifs at h with c
    --> c : odd (unslot s / nce % 3) (unslot s / nce / 3) (unslot s % nce) = 1 ∧ ∑ k ∈ range (nk + 1), |O5 s k| = 0
    --> h : 2 * unslot s + 1 = 2 * x + 1
    · exact abs_eq_zero.1 ((sum_eq_zero_iff_of_nonneg fun _ _ => abs_nonneg _).1 c.2 k l)
    --> c : ¬(odd (unslot s / nce % 3) (unslot s / nce / 3) (unslot s % nce) = 1 ∧ ∑ k ∈ range (nk + 1), |O5 s k| = 0)
    --> h : 2 * unslot s + 0 = 2 * x + 1
    · omega
  simp only [eri0]; split_ifs with h l
  --> h : tag (slot x) = 2 * x + 1 ∨ tag (slot z) = 2 * z + 1
  --> ⊢ 0 = ∑ k ∈ range (nk + 1), kc k * (O5k x k * O5k y k * O5k z k)
  · refine (sum_eq_zero fun k l => ?_).symm
    --> k : ℕ;  l : k ∈ range (nk + 1)  ⊢ kc k * (O5k x k * O5k y k * O5k z k) = 0
    rcases h with h | h <;> simp [b h k l]
  --> h : ¬(tag (slot x) = 2 * x + 1 ∨ tag (slot z) = 2 * z + 1)
  --> l : tag (slot x) / 2 = x ∧ tag (slot y) / 2 = y ∧ tag (slot z) / 2 = z
  --> ⊢ ∑ k ∈ range (nk + 1), kc k * (O5 (slot x) k * O5 (slot y) k * O5 (slot z) k) = …
  · simp only [a l.1, a l.2.1, a l.2.2]
  --> h : ¬(tag (slot x) = 2 * x + 1 ∨ tag (slot z) = 2 * z + 1)
  --> l : ¬(tag (slot x) / 2 = x ∧ tag (slot y) / 2 = y ∧ tag (slot z) / 2 = z)
  --> ⊢ … = ∑ k ∈ range (nk + 1), kc k * (O5k x k * O5k y k * O5k z k)
  · rfl
def ph (m : ℕ) : C2 := ten (Pr (la m) 0 0) (mi (lE m) (Pr (lb m) 0 0))
def s2 (t : ℕ) : C2 →ₗ[ℝ] C2 := .id + sn t • mir2
lemma s2_def (t f) : s2 t f = f + sn t • mir2 f := rfl
lemma mir_s2 (t f) : mir2 (s2 t f) = sn t • s2 t f := by rcases sn_c t with h | h <;> simp [s2_def, h, add_comm]
lemma sw_s2 (t f) : sw (s2 t f) = s2 t (sw f) := rfl
lemma KF_s2 (t f g) : KF f (s2 t g) = KF g (s2 t f) := by rw [KF_comm]; /-> ⊢ (KF ((s2 t) g)) f = (KF g) ((s2 t) f) -/ simp [s2_def, KF_mir]
lemma KF_par {t G} (h : mir2 G = sn t • G) (s f) : KF (s2 s f) G = if s % 2 = t % 2 then 2 * KF f G else 0 := by
  simp only [s2_def, map_add, map_smul, LinearMap.add_apply, LinearMap.smul_apply, KF_mir, h, smul_eq_mul, sn]
  --> ⊢ (KF f) G + (if s % 2 = 0 then 1 else -1) * ((if t % 2 = 0 then 1 else -1) * (KF f) G) = …
  split_ifs <;> first | omega | ring1
def Ga (w i j : ℕ) : C2 := if w = 0 then ten (uu i) (uu j) else s2 ((i + j) % 2) (∑ n ∈ range nm, (Y i j n • ph n + Y j i n • sw (ph n)))
lemma ten_so (s t f g) : ten (so (s % 2) f) (so (t % 2) g) = s2 ((s + t) % 2) (ten f (so (t % 2) g)) := by
  ext; /-> x✝ : Space × Space  ⊢ ((ten ((so (s % 2)) f)) ((so (t % 2)) g)) x✝ = ((s2 ((s + t) % 2)) ((ten f) ((so (t % 2)) g))) x✝ -/ rcases sn_c t with h | h <;> simp [s2_def, so_def, sn_add, h] <;> ring
lemma Ga0 (p q) : Ga 0 p q = s2 ((p + q) % 2) (∑ c ∈ range np, Cf p c • ∑ d ∈ range np, Cf q d • ten (Pr c 0 0) (sp (q % 2) d)) := by
  rw [Ga, if_pos rfl, uu, LinearMap.map_sum₂]; simp only [LinearMap.map_smul₂]; /-> ⊢ ∑ x ∈ range np, Cf p x • (ten (sp (p % 2) x)) (uu q) = … -/ simp only [uu, map_sum, map_smul, LinearMap.smul_apply, sp, ten_so]
lemma Ga_mir (w i j) : mir2 (Ga w i j) = sn ((i + j) % 2) • Ga w i j := by
  by_cases h : w = 0
  --> h : w = 0
  · rw [h, Ga0, mir_s2]
  --> h : ¬w = 0
  · rw [Ga, if_neg h, mir_s2]
lemma Ga_sw (w i j) : sw (Ga w i j) = Ga w j i := by unfold Ga; /-> ⊢ sw (if w = 0 then (ten (uu i)) (uu j) else (s2 ((i + j) % 2)) (∑ n ∈ range nm, (Y i j n • ph n + Y j i n • sw (ph n)))) = if w = 0 then (ten (uu j)) (uu i) else (s2 ((j + i) % 2)) (∑ n ∈ range nm, (Y j i n • ph n + Y i j n • sw (ph n))) -/ split_ifs <;> simp [sw_s2, add_comm]
lemma sum_dm (m n) (f : ℕ → ℕ → ℝ) : ∑ I ∈ range (m * n), f (I / n) (I % n) = ∑ i ∈ range m, ∑ j ∈ range n, f i j := by
  simp only [sum_range, ← Fintype.sum_prod_type']; exact Fintype.sum_equiv finProdFinEquiv.symm _ _ fun _ => rfl
lemma sum_pq (f : ℕ → ℕ → ℝ) : ∑ p ∈ range M, ∑ q ∈ range M, f p q = ∑ t ∈ range 2, ∑ I ∈ range nb, f (pI I) (iq t I) := by
  rw [sum_comm (s := range 2)]; refine Eq.trans (sc fun p _ => ?_) (sum_dm M H fun p q => ∑ t ∈ range 2, f p (2 * q + (p + t) % 2)).symm
  --> p : ℕ;  x✝ : p < M  ⊢ ∑ q ∈ range M, f p q = ∑ j ∈ range H, ∑ t ∈ range 2, f p (2 * j + (p + t) % 2)
  rw [M, sum2, sum_comm]; refine sc fun q _ => ?_
  --> q : ℕ;  x✝ : q < H  ⊢ ∑ x ∈ range 2, f p (2 * q + x) = ∑ t ∈ range 2, f p (2 * q + (p + t) % 2)
  rcases Nat.mod_two_eq_zero_or_one p with h | h <;> simp [sr2, Nat.add_mod p, h]; /-> h : p % 2 = 1  ⊢ f p (2 * q) + f p (2 * q + 1) = f p (2 * q + 1) + f p (2 * q) -/ ring
lemma pq_par {t} (h : t < 2) (I) : (pI I + iq t I) % 2 = t := by unfold pI iq; generalize I / H = x; /-> x : ℕ  ⊢ (x + (2 * (I % H) + (x + t) % 2)) % 2 = t -/ omega
lemma qsum (s t : Finset ℕ) (c : ℕ → ℝ) (N X : ℕ → ℕ → ℝ) : ∑ I ∈ s, ∑ J ∈ s, c I * (∑ k ∈ t, N k I * ∑ l ∈ t, X k l * N l J) * c J =
    ∑ k ∈ t, ∑ l ∈ t, (∑ I ∈ s, N k I * c I) * X k l * ∑ J ∈ s, N l J * c J := by
  simp only [sum_mul]; simp only [mul_sum, sum_mul]
  --> ⊢ ∑ x ∈ s, ∑ x_1 ∈ s, ∑ x_2 ∈ t, ∑ i ∈ t, c x * (N x_2 x * (X x_2 i * N i x_1)) * c x_1 = ∑ x ∈ t, ∑ x_1 ∈ t, ∑ x_2 ∈ s, ∑ i ∈ s, N x x_2 * c x_2 * X x x_1 * (N x_1 i * c i)
  rw [← sum_rot]; refine sum_congr rfl fun k _ => ?_
  --> k : ℕ;  x✝ : k ∈ t
  --> ⊢ ∑ j ∈ s, ∑ k_1 ∈ s, ∑ i ∈ t, c j * (N k j * (X k i * N i k_1)) * c k_1 = ∑ x ∈ t, ∑ x_1 ∈ s, ∑ i ∈ s, N k x_1 * c x_1 * X k x * (N x i * c i)
  rw [← sum_rot]; congr! 3; /-> a✝² : x✝² ∈ t;  a✝¹ : x✝¹ ∈ s;  a✝ : x✝ ∈ s  ⊢ c x✝¹ * (N k x✝¹ * (X k x✝² * N x✝² x✝)) * c x✝ = N k x✝¹ * c x✝¹ * X k x✝² * (N x✝² x✝ * c x✝) -/ ring
lemma Ni_comm (t I J) : Nr t I J = Nr t J I := by simp only [Nr, Ni, max_comm, min_comm]
lemma Xi_comm (t I J) : Xr t I J = Xr t J I := by simp only [Xr, Xi, max_comm, min_comm]
def S4 (n : ℕ) (f : ℕ → ℕ → ℕ → ℕ → ℝ) : ℝ := ∑ p ∈ range n, ∑ q ∈ range n, ∑ r ∈ range n, ∑ s ∈ range n, f p q r s
lemma S4c {n} {f g : ℕ → ℕ → ℕ → ℕ → ℝ} (h : ∀ p < n, ∀ q < n, ∀ r < n, ∀ s < n, f p q r s = g p q r s) : S4 n f = S4 n g :=
  sc fun p a => sc fun q b => sc fun r c => sc (h p a q b r c)
def BB (G : C × C → C × C → ℝ) : ℝ := S4 M (fun p q r s => C5 p q r s * G (uu p, uu q) (uu r, uu s)) + -1 * S4 9 (fun p q r s => Ah p q r s * G (uu p, uu q) (uu r, uu s))
  + 2 * ∑ i ∈ range 9, ∑ j ∈ range 9, ∑ t ∈ range 2, ∑ a ∈ range ne, ∑ b ∈ range ne, ys t i j a b * G (sp t a, sp (tb t i j) b) (uu i, uu j)
lemma KH_eq (m i j) : KH m i j = ∑ n ∈ range nm, KH1 m i j n := by
  unfold KH KH0
  --> ⊢ (∑ g ∈ range (nm / 512 + 1), ∑ k ∈ range 512, if 512 * g + k < nm then KH1 m i j (512 * g + k) else 0) = ∑ n ∈ range nm, KH1 m i j n
  rw [← sum_dm _ 512 fun g k => if 512 * g + k < nm then KH1 m i j (512 * g + k) else 0]
  --> ⊢ (∑ I ∈ range ((nm / 512 + 1) * 512), if 512 * (I / 512) + I % 512 < nm then KH1 m i j (512 * (I / 512) + I % 512) else 0) = ∑ n ∈ range nm, KH1 m i j n
  simp only [Nat.div_add_mod]
  --> ⊢ (∑ x ∈ range ((nm / 512 + 1) * 512), if x < nm then KH1 m i j x else 0) = ∑ n ∈ range nm, KH1 m i j n
  have : nm ≤ (nm / 512 + 1) * 512 := by omega
  rw [slt this]
variable (F : FS)
include F
lemma eri_eq {m p f q g} (hm : m < nm) (a : p < ne) (b : f < 2) (c : q < ne) (e : g < 2) : eri m p f q g = KF (ph m) (ten (mi f (Pr p 0 0)) (mi g (Pr q 0 0))) := by
  obtain ⟨x, y, z, -⟩ := F.a_l1 m hm
  --> x : la m < ne;  y : lb m < ne;  z : lE m < 2
  have k (d) (h : d < 3) (k) : O5k (key d (la m) (lb m) (lE m) p f q g) k = O50 d (epc d (pid (la m) 0 d) (pid p f d)) (epc d (pid (lb m) (lE m) d) (pid q g d)) k := by
    have l := F.a_nce _ y _ z q c g e d h
    --> l : epc d (pid (lb m) (lE m) d) (pid q g d) < nce
    have dm (a) {b c : ℕ} (h : c < b) : (a * b + c) / b = a ∧ (a * b + c) % b = c := (Nat.div_mod_unique (by omega)).2 ⟨by ring, h⟩
    simp only [O5k, O51_eq, key, dm _ l, dm _ h]
  trans sgn (lb m) (lE m) * sgn p f * sgn q g * KF (ten (Pr (la m) 0 0) (Pr (lb m) (lE m) 0)) (ten (Pr p f 0) (Pr q g 0))
  swap; simp [ph, Pr_mi F (tN F (eT F a)) b, Pr_mi F (tN F (eT F c)) e, Pr_mi F (tN F (eT F y)) z]; /-> ⊢ sgn (lb m) (lE m) * sgn p f * sgn q g * (KF ((ten (Pr (la m) 0 0)) (Pr (lb m) (lE m) 0))) ((ten (Pr p f 0)) (Pr q g 0)) = sgn q g * (sgn p f * (sgn (lb m) (lE m) * (KF ((ten (Pr (la m) 0 0)) (Pr (lb m) (lE m) 0))) ((ten (Pr p f 0)) (Pr q g 0)))) -/ ring
  --> ⊢ eri m p f q g = sgn (lb m) (lE m) * sgn p f * sgn q g * (KF ((ten (Pr (la m) 0 0)) (Pr (lb m) (lE m) 0))) ((ten (Pr p f 0)) (Pr q g 0))
  rw [eri, eri0_eq, KF_eq]; refine congrArg _ (sc fun j _ => congrArg _ ?_)
  --> j : ℕ;  x✝ : j < nk + 1
  --> ⊢ O5k (key 0 (la m) (lb m) (lE m) p f q g) j * O5k (key 1 (la m) (lb m) (lE m) p f q g) j * O5k (key 2 (la m) (lb m) (lE m) p f q g) j = ((kf ⋯) …) ((ten (Pr p f 0)) (Pr q g 0))
  simp only [k, Nat.reduceLT, O50_eq]
  --> ⊢ ovf (cG erep 0 (epc 0 (pid (la m) 0 0) (pid p f 0))) ((cG erep 0 (epc 0 (pid (lb m) (lE m) 0) (pid q g 0))).conv (kt j)) * ovf (cG erep 1 (epc 1 (pid (la m) 0 1) (pid p f 1))) ((cG erep 1 (epc 1 (pid (lb m) (lE m) 1) (pid q g 1))).conv (kt j)) * ovf (cG erep 2 (epc 2 (pid (la m) 0 2) (pid p f 2))) ((cG erep 2 (epc 2 (pid (lb m) (lE m) 2) (pid q g 2))).conv (kt j)) = …
  have w {i f j e} (a : i < ne) (b : f < 2) (c : j < ne) (h : e < 2) (x : Space) : Pr i f 0 x * Pr j e 0 x = (cG erep 0 (epc 0 (pid i f 0) (pid j e 0))).ev (x 0) * (cG erep 1 (epc 1 (pid i f 1) (pid j e 1))).ev (x 1) * (cG erep 2 (epc 2 (pid i f 2) (pid j e 2))).ev (x 2) := by
    have := fun d k => cG_ev erep (F.a_eok i a f b j c e h d k)
    --> this : ∀ d < 3, ∀ (x : ℝ), (cG erep d (epc d (pid i f d) (pid j e d))).ev x = (F1d d (pid i f d) 0) x * (F1d d (pid j e d) 0) x
    simp [this, Pr0]; ring
  exact (kf_sep (kt_pos j) _ _ _ _ _ _ _ _ _ _ (by simp only [cG_pos, and_self]) (w x two_pos a b) (w y z c e)).symm
lemma Ks_eq {m n} (a : m < nm) (b : n < nm) (t s) : Ks t s m n = KF (ph m) (s2 t (if s = 0 then ph n else sw (ph n))) := by
  wlog h : n ≤ m
  --> this : FS → ∀ {m n : ℕ}, m < nm → n < nm → ∀ (t s : ℕ), n ≤ m → Ks t s m n = (KF (ph m)) ((s2 t) (if s = 0 then ph n else sw (ph n)))
  --> h : ¬n ≤ m
  · rw [Ks, max_comm, min_comm, ← Ks, this F b a t s (by omega), KF_s2]; split_ifs
    --> h✝ : s = 0  ⊢ (KF (ph m)) ((s2 t) (ph n)) = (KF (ph m)) ((s2 t) (ph n))
    · rfl
    --> h✝ : ¬s = 0  ⊢ (KF (sw (ph m))) ((s2 t) (ph n)) = (KF (ph m)) ((s2 t) (sw (ph n)))
    · rw [KF_sw, sw_s2]
  --> h : n ≤ m
  trans K0 t s m n
  --> ⊢ Ks t s m n = K0 t s m n
  · rw [Ks, max_eq_left h, min_eq_right h, K1, fm, fo]; /-> ⊢ (if (if 2 * m < nm then n else nm - n) ≤ if 2 * m < nm then m else nm - 1 - m then K0 t s (if 2 * m < nm then m else nm - 1 - m) (if 2 * m < nm then n else nm - n) else K0 t s (nm - 1 - if 2 * m < nm then m else nm - 1 - m) (nm - if 2 * m < nm then n else nm - n)) = K0 t s m n -/ split_ifs <;> congr 1 <;> omega
  --> ⊢ K0 t s m n = (KF (ph m)) ((s2 t) (if s = 0 then ph n else sw (ph n)))
  obtain ⟨x, y, z, -⟩ := F.a_l1 n b
  --> x : la n < ne;  y : lb n < ne;  z : lE n < 2
  have z' : 1 - lE n < 2 := by omega
  simp only [K0, eri_eq F a, x, y, z, z', Nat.reduceLT, pm_eq]; rw [ph.eq_1 n]
  split_ifs <;> interval_cases lE n <;> simp [s2_def, mi]
lemma KJ_eq {m} (a : m < nm) (i j) : KJ m i j = KF (ph m) (Ga 1 i j) := by
  have e : KJ m i j = ∑ n ∈ range nm, if kz m n = 0 then 0 else Ks ((i + j) % 2) 0 m n * Y i j n + Ks ((i + j) % 2) 1 m n * Y j i n := by
    simp only [KJ, KH_eq, KH1, ← sum_sub_distrib, ← sum_add_distrib, add_comm j i]
    split_ifs <;> refine sc fun n _ => ?_ <;> unfold KY Ks Y <;> split_ifs <;> first | omega | (subst_vars; ring1)
  rw [e, Ga, if_neg one_ne_zero, map_sum, map_sum]; refine sc fun n b => ?_
  --> n : ℕ;  b : n < nm
  --> ⊢ (if kz m n = 0 then 0 else Ks ((i + j) % 2) 0 m n * Y i j n + Ks ((i + j) % 2) 1 m n * Y j i n) = (KF (ph m)) ((s2 ((i + j) % 2)) (Y i j n • ph n + Y j i n • sw (ph n)))
  trans Ks ((i + j) % 2) 0 m n * Y i j n + Ks ((i + j) % 2) 1 m n * Y j i n
  swap; /-> ⊢ Ks ((i + j) % 2) 0 m n * Y i j n + Ks ((i + j) % 2) 1 m n * Y j i n = (KF (ph m)) ((s2 ((i + j) % 2)) (Y i j n • ph n + Y j i n • sw (ph n))) -/ simp [Ks_eq F a b, mul_comm]
  --> ⊢ … = Ks ((i + j) % 2) 0 m n * Y i j n + Ks ((i + j) % 2) 1 m n * Y j i n
  split_ifs with h
  swap; /-> h : ¬kz m n = 0  ⊢ Ks ((i + j) % 2) 0 m n * Y i j n + Ks ((i + j) % 2) 1 m n * Y j i n = Ks ((i + j) % 2) 0 m n * Y i j n + Ks ((i + j) % 2) 1 m n * Y j i n -/ rfl
  --> h : kz m n = 0  ⊢ 0 = Ks ((i + j) % 2) 0 m n * Y i j n + Ks ((i + j) % 2) 1 m n * Y j i n
  unfold kz at h; split_ifs at h with k
  --> k : Numerics.lp m < 4 ∧ Numerics.lp n < 4 ∧ Numerics.lp m ≠ Numerics.lp n ∧ ∑ t ∈ range 2, ∑ s ∈ range 2, |Ks t s m n| = 0
  --> h : 0 = 0
  have k := k.2.2.2
  --> k : ∑ t ∈ range 2, ∑ s ∈ range 2, |Ks t s m n| = 0
  rw [← sum_product', sum_eq_zero_iff_of_nonneg fun _ _ => abs_nonneg _] at k
  --> k : ∀ i ∈ range 2 ×ˢ range 2, |Ks i.1 i.2 m n| = 0
  simp at k; /-> k : ∀ (a b : ℕ), a ≤ 1 → b ≤ 1 → Ks a b m n = 0 -/ simp [k ((i + j) % 2) _ (by omega)]
lemma unf {t G c d} (h : mir2 G = sn t • G) (a : c < np) (b : d < np) (v w : ℕ → ℝ) (hv : ∀ m < nm, v m = KF (ph m) G) (hw : ∀ m < nm, w m = KF (ph m) (sw G)) (u) :
    (if d ≤ c then v (li c d 0) else sn (t * 0) * w (li d c 0)) + sn u * (if d ≤ c then v (li c d 1) else sn (t * 1) * w (li d c 1)) = KF (ten (Pr c 0 0) (sp u d)) G := by
  have k {c d} (a : c < np) (b : d < np) (l : d ≤ c) (e) (h : e < 2) : li c d e < nm ∧ ph (li c d e) = ten (Pr c 0 0) (mi e (Pr d 0 0)) := by
    have := (F.a_l3 c a d b e h).resolve_left (by omega)
    --> this : li c d e < nm
    simp only [this, ph, (F.a_l2 c (pE F a) d (pE F b) e h).resolve_left (by omega), and_self]
  split_ifs with l
  --> l : d ≤ c  ⊢ v (li c d 0) + sn u * v (li c d 1) = (KF ((ten (Pr c 0 0)) (sp u d))) G
  · simp [hv, k a b l, sp, so_def, mi]
  --> l : ¬d ≤ c
  --> ⊢ sn (t * 0) * w (li d c 0) + sn u * (sn (t * 1) * w (li d c 1)) = (KF ((ten (Pr c 0 0)) (sp u d))) G
  have := KF_mir (ten (Pr c 0 0) (mir (Pr d 0 0))) G
  --> this : (KF (mir2 ((ten (Pr c 0 0)) (mir (Pr d 0 0))))) G = (KF ((ten (Pr c 0 0)) (mir (Pr d 0 0)))) (mir2 G)
  rw [mir2_ten, mir_mir, h] at this
  --> this : (KF ((ten (mir (Pr c 0 0))) (Pr d 0 0))) G = (KF ((ten (Pr c 0 0)) (mir (Pr d 0 0)))) (sn t • G)
  rcases sn_c t with e | e <;> simp [hw, k b a (by omega), sp, so_def, mi, ← KF_sw, this, e]
lemma KN_eq {m} (a : m < nm) {w} (hw : w < 2) (r s) : KN w r s m = KF (ph m) (Ga w r s) := by
  interval_cases w
  swap; /-> hw : 1 < 2  ⊢ KN 1 r s m = (KF (ph m)) (Ga 1 r s) -/ exact KJ_eq F a r s
  --> hw : 0 < 2  ⊢ KN 0 r s m = (KF (ph m)) (Ga 0 r s)
  have u (t u) {c d} (x : c ∈ range np) (y : d ∈ range np) : U1 m t u c d = KF (ten (Pr c 0 0) (sp u d)) (s2 t (ph m)) :=
    unf F (mir_s2 ..) (mem_range.1 x) (mem_range.1 y) (Ks t 0 m) (Ks t 1 m) (fun n b => by rw [Ks_eq F a b, KF_s2, if_pos rfl]) (fun n b => by rw [Ks_eq F a b, KF_s2, if_neg one_ne_zero, KF_sw, sw_s2]) u
  have := KF_par (Ga_mir 0 r s) ((r + s) % 2) (ph m)
  --> this : (KF ((s2 ((r + s) % 2)) (ph m))) (Ga 0 r s) = if (r + s) % 2 % 2 = (r + s) % 2 % 2 then 2 * (KF (ph m)) (Ga 0 r s) else 0
  nth_rw 1 [KF_comm, Ga0, KF_par (mir_s2 ..)] at this
  --> this : (if (r + s) % 2 % 2 = (r + s) % 2 % 2 then 2 * (KF (∑ c ∈ range np, Cf r c • ∑ d ∈ range np, Cf s d • (ten (Pr c 0 0)) (sp (s % 2) d))) ((s2 ((r + s) % 2)) (ph m)) else 0) = …
  simp only [if_true] at this
  --> this : … = 2 * (KF (ph m)) (Ga 0 r s)
  rw [← mul_left_cancel₀ two_ne_zero this]; /-> ⊢ KN 0 r s m = (KF (∑ c ∈ range np, Cf r c • ∑ d ∈ range np, Cf s d • (ten (Pr c 0 0)) (sp (s % 2) d))) ((s2 ((r + s) % 2)) (ph m)) -/ simp +contextual [KN, KN0, T2, u]
lemma T6_eq {w} (hw : w < 2) (p q r s) : T6 w p q r s = KF (Ga 0 p q) (Ga w r s) := by
  have u (u) {c d} (x : c ∈ range np) (y : d ∈ range np) : T4 w r s u c d = KF (ten (Pr c 0 0) (sp u d)) (Ga w r s) :=
    unf F (Ga_mir ..) (mem_range.1 x) (mem_range.1 y) (KN w r s) (KN w s r) (fun n b => KN_eq F b hw ..) (fun n b => by rw [Ga_sw, KN_eq F b hw]) u
  rw [Ga0, KF_par (Ga_mir ..)]
  --> ⊢ T6 w p q r s = if (p + q) % 2 % 2 = (r + s) % 2 % 2 then 2 * (KF (∑ c ∈ range np, Cf p c • ∑ d ∈ range np, Cf q d • (ten (Pr c 0 0)) (sp (q % 2) d))) (Ga w r s) else 0
  interval_cases w <;> simp +contextual [T6, T5N, T5J, T5, T4N, u]
lemma Ah_eq (i j k l) : Ah i j k l = KF (Ga 1 i j) (Ga 1 k l) + 0.00002 * (dl i k * dl j l) := by
  rw [Ga, if_neg one_ne_zero, KF_par (Ga_mir ..)]; have u {m} (h : m ∈ range nm) := KJ_eq F (mem_range.1 h)
  --> u : ∀ {m : ℕ}, m ∈ range nm → ∀ (i j : ℕ), KJ m i j = (KF (ph m)) (Ga 1 i j)
  --> ⊢ Ah i j k l = (if (i + j) % 2 % 2 = (k + l) % 2 % 2 then 2 * (KF (∑ n ∈ range nm, (Y i j n • ph n + Y j i n • sw (ph n)))) (Ga 1 k l) else 0) + 2e-5 * (dl i k * dl j l)
  simp +contextual [Ah, AJ, u, KF_sw, Ga_sw, kr_eq]
lemma Ga1 (i j) : Ga 1 i j = ∑ t ∈ range 2, ∑ a ∈ range ne, ∑ b ∈ range ne, ys t i j a b • ten (sp t a) (sp (tb t i j) b) := by
  have e (i j) : ∑ n ∈ range nm, Y i j n • ph n = ∑ a ∈ range ne, ∑ b ∈ range ne, ∑ e ∈ range 2, y0 i j a b e • ten (Pr a 0 0) (mi e (Pr b 0 0)) := by
    simp only [← sum_product', y0, ite_smul, zero_smul]; rw [← sum_filter]
    --> ⊢ ∑ n ∈ range nm, Y i j n • ph n = ∑ a ∈ range ne ×ˢ range ne ×ˢ range 2 with li a.1 a.2.1 a.2.2 < nm, Y i j (li a.1 a.2.1 a.2.2) • (ten (Pr a.1 0 0)) (mi a.2.2 (Pr a.2.1 0 0))
    refine sum_nbij' (fun n => (la n, lb n, lE n)) (fun x => li x.1 x.2.1 x.2.2) (fun n h => ?_) (by simp +contextual) (fun n h => ?_) (fun x h => ?_) fun n h => ?_
    pick_goal 3
    --> x : ℕ × ℕ × ℕ;  h : x ∈ {a ∈ range ne ×ˢ range ne ×ˢ range 2 | li a.1 a.2.1 a.2.2 < nm}
    --> ⊢ (la (li x.1 x.2.1 x.2.2), lb (li x.1 x.2.1 x.2.2), lE (li x.1 x.2.1 x.2.2)) = x
    · simp only [mem_filter, mem_product, mem_range] at h; /-> h : (x.1 < ne ∧ x.2.1 < ne ∧ x.2.2 < 2) ∧ li x.1 x.2.1 x.2.2 < nm -/ simp [(F.a_l2 _ h.1.1 _ h.1.2.1 _ h.1.2.2).resolve_left (by omega)]
    --> n : ℕ;  h : n ∈ range nm
    --> ⊢ (la n, lb n, lE n) ∈ {a ∈ range ne ×ˢ range ne ×ˢ range 2 | li a.1 a.2.1 a.2.2 < nm}
    all_goals rw [mem_range] at h; simp [F.a_l1 n h, h, ph]
  rw [Ga, if_neg one_ne_zero, sum_add_distrib]; simp only [← map_smul sw, ← map_sum sw, e]
  --> ⊢ (s2 ((i + j) % 2)) (∑ a ∈ range ne, ∑ b ∈ range ne, ∑ e ∈ range 2, y0 i j a b e • (ten (Pr a 0 0)) (mi e (Pr b 0 0)) + sw (∑ a ∈ range ne, ∑ b ∈ range ne, ∑ e ∈ range 2, y0 j i a b e • (ten (Pr a 0 0)) (mi e (Pr b 0 0)))) = …
  rw [sum_rot (range 2)]; nth_rw 2 [sum_comm]
  --> ⊢ (s2 ((i + j) % 2)) (… + sw (∑ y ∈ range ne, ∑ x ∈ range ne, ∑ e ∈ range 2, y0 j i x y e • (ten (Pr x 0 0)) (mi e (Pr y 0 0)))) = ∑ j_1 ∈ range ne, ∑ k ∈ range ne, ∑ i_1 ∈ range 2, ys i_1 i j j_1 k • (ten (sp i_1 j_1)) (sp (tb i_1 i j) k)
  simp only [map_sum sw _ (range ne), ← sum_add_distrib (s := range ne), map_sum (s2 _) _ (range ne)]
  --> ⊢ ∑ x ∈ range ne, ∑ x_1 ∈ range ne, (s2 ((i + j) % 2)) (∑ e ∈ range 2, y0 i j x x_1 e • (ten (Pr x 0 0)) (mi e (Pr x_1 0 0)) + sw (∑ e ∈ range 2, y0 j i x_1 x e • (ten (Pr x_1 0 0)) (mi e (Pr x 0 0)))) = …
  refine sc fun a _ => sc fun b _ => ?_
  --> a : ℕ;  x✝¹ : a < ne;  b : ℕ;  x✝ : b < ne
  --> ⊢ (s2 ((i + j) % 2)) (∑ e ∈ range 2, y0 i j a b e • (ten (Pr a 0 0)) (mi e (Pr b 0 0)) + sw (∑ e ∈ range 2, y0 j i b a e • (ten (Pr b 0 0)) (mi e (Pr a 0 0)))) = ∑ i_1 ∈ range 2, ys i_1 i j a b • (ten (sp i_1 a)) (sp (tb i_1 i j) b)
  ext x; simp only [sr2, ys, y1, tb, sp, s2_def, so_def, pm_eq, sn_mod, add_assoc _ i j, sn_add _ (i + j)]
  --> x : Space × Space  ⊢ (long)
  rcases sn_c (i + j) with h | h <;> simp [h, mi] <;> ring
lemma NXN_eq {t J} (h : t < 2) (b : J < nb) (I) : NXN t I J = ∑ k ∈ range nb, Nr t k I * ∑ l ∈ range nb, Xr t k l * Nr t l J := by
  have y (k) (a : k ∈ range nb) : ∑ l ∈ range nb, Xr t k l * Nr t l J = Yi t J k - 2251799813685248 := by
    rw [Yi, Nat.cast_sub (Nat.lt_of_sub_pos (F.a_Yi.1 t h J b k (mem_range.1 a))).le]
    --> ⊢ ∑ l ∈ range nb, Xr t k l * Nr t l J = ↑(∑ k_1 ∈ range nb, Xi t k k_1 * Ni t J k_1 + (nb + 2) * 1125899906842624) - ↑(33554432 * (XS t k + NS t J)) - 2251799813685248
    rw [sc fun l _ => congrArg (Xr t k l * ·) (Ni_comm t l J)]
    --> ⊢ ∑ k_1 ∈ range nb, Xr t k k_1 * Nr t J k_1 = …
    simp only [Xr, Nr, XS, NS, mul_sub, sub_mul, sum_sub_distrib, ← sum_mul, ← mul_sum, sum_const, card_range, nsmul_eq_mul, Nat.cast_add, Nat.cast_mul, Nat.cast_sum, Nat.cast_ofNat]; /-> ⊢ ∑ x ∈ range nb, ↑(Xi t k x) * ↑(Ni t J x) - 33554432 * ∑ i ∈ range nb, ↑(Ni t J i) - ((∑ i ∈ range nb, ↑(Xi t k i)) * 33554432 - ↑nb * 33554432 * 33554432) = ∑ x ∈ range nb, ↑(Xi t k x) * ↑(Ni t J x) + (↑nb + 2) * 1125899906842624 - 33554432 * (∑ x ∈ range nb, ↑(Xi t k x) + ∑ x ∈ range nb, ↑(Ni t J x)) - 2251799813685248 -/ ring
  have e : (∑ k ∈ range nb, Ni t I k * (Yi t J k / 67108864)) * 67108864 + ∑ k ∈ range nb, Ni t I k * (Yi t J k % 67108864) = ∑ k ∈ range nb, Ni t I k * Yi t J k := by
    simp only [sum_mul, ← sum_add_distrib, mul_assoc, ← mul_add, Nat.div_add_mod']
  have e := congrArg (Nat.cast (R := ℝ)) e
  --> e : ↑(… + …) = ↑(∑ k ∈ range nb, Ni t I k * Yi t J k)
  rw [Nat.cast_add, Nat.cast_mul, Nat.cast_ofNat] at e
  --> e : ↑… * 67108864 + ↑(∑ k ∈ range nb, Ni t I k * (Yi t J k % 67108864)) = …
  simp +contextual only [NXN, e, y, Ni_comm t _ I]
  --> ⊢ ↑(∑ k ∈ range nb, Ni t I k * Yi t J k) - 33554432 * YS t J - 2251799813685248 * (↑(NS t I) - ↑(33554432 * nb)) = ∑ x ∈ range nb, Nr t I x * (↑(Yi t J x) - 2251799813685248)
  simp only [Nr, YS, NS, mul_sub, sub_mul, sum_sub_distrib, ← sum_mul, ← mul_sum, sum_const, card_range, nsmul_eq_mul, Nat.cast_add, Nat.cast_mul, Nat.cast_sum, Nat.cast_ofNat]; /-> ⊢ ∑ x ∈ range nb, ↑(Ni t I x) * ↑(Yi t J x) - 33554432 * ∑ k ∈ range nb, ↑(Yi t J k) - (2251799813685248 * ∑ x ∈ range nb, ↑(Ni t I x) - 2251799813685248 * (33554432 * ↑nb)) = ∑ x ∈ range nb, ↑(Ni t I x) * ↑(Yi t J x) - 33554432 * ∑ k ∈ range nb, ↑(Yi t J k) - ((∑ i ∈ range nb, ↑(Ni t I i)) * 2251799813685248 - ↑nb * 33554432 * 2251799813685248) -/ ring
lemma invN {t} (h : t < 2) (d : ℕ → ℝ) : ∃ c : ℕ → ℝ, ∑ I ∈ range nb, ∑ J ∈ range nb, d I * XX t I J * d J +
    ∑ I ∈ range nb, ∑ J ∈ range nb, c I * (Nr t I J / (sN * Ds t I * Ds t J)) * c J ≤ 2 * ∑ I ∈ range nb, c I * d I := by
  obtain ⟨-, s1, s2⟩ := F.a_Yi
  --> s1 : 0 < sN;  s2 : 0 < sX
  have s3 (I) : 0 < Ds t I := pos_pos _
  let X (k l) := Xr t k l / (sN * sX)
  let Q (I J) := ∑ k ∈ range nb, Nr t k I * ∑ l ∈ range nb, X k l * Nr t l J
  have qs (I J) : Q I J = Q J I := by
    simp only [Q, X, mul_sum]; rw [sum_comm]; /-> ⊢ ∑ y ∈ range nb, ∑ x ∈ range nb, Nr t x I * (Xr t x y / (sN * sX) * Nr t y J) = ∑ x ∈ range nb, ∑ i ∈ range nb, Nr t x J * (Xr t x i / (sN * sX) * Nr t i I) -/ exact sc fun _ _ => sc fun _ _ => by rw [Xi_comm]; /-> x✝² : x✝³ < nb;  x✝ : x✝¹ < nb  ⊢ Nr t x✝¹ I * (Xr t x✝³ x✝¹ / (sN * sX) * Nr t x✝³ J) = Nr t x✝³ J * (Xr t x✝³ x✝¹ / (sN * sX) * Nr t x✝¹ I) -/ ring
  have p : PK (range nb) fun I J => Nr t I J - Q I J - if I = J then 1 else 0 := fun x => by
    --> x : ℕ → ℝ
    rw [← tri _ _ fun I J => by simp only [qs I J, Ni_comm t I J, eq_comm (a := I)]; /-> I J : ℕ  ⊢ x I * (Nr t J I - Q J I - if J = I then 1 else 0) * x J = x J * (Nr t J I - Q J I - if J = I then 1 else 0) * x I -/ ring]
    --> ⊢ 0 ≤ ∑ k ∈ range nb, ∑ l ∈ range (k + 1), (2 - dl k l) * (x k * … k l * x l)
    refine (F.a_NXN t h x).trans_eq (sc fun I a => ?_)
    --> I : ℕ;  a : I < nb
    --> ⊢ ∑ j ∈ range nb, x I * (fun I J => if J ≤ I then (2 - kr I J) * (Nr t I J - NXN t I J / (sN * sX) - kr I J) else 0) I j * x j = ∑ l ∈ range (I + 1), (2 - dl I l) * (x I * … I l * x l)
    rw [← slt (m := I + 1) a]; refine sc fun J b => ?_
    --> J : ℕ;  b : J < nb  ⊢ x I * … I J * x J = if J < I + 1 then (2 - dl I J) * (x I * … I J * x J) else 0
    have : NXN t I J / (sN * sX) = Q I J := by simp only [NXN_eq F h b, Q, X, sum_div, mul_div_assoc, div_mul_eq_mul_div]
    simp only [this, Nat.lt_succ_iff, kr_eq, dl]; /-> ⊢ (x I * if J ≤ I then (2 - if I = J then 1 else 0) * (Nr t I J - Q I J - if I = J then 1 else 0) else 0) * x J = if J ≤ I then (2 - if I = J then 1 else 0) * (x I * (Nr t I J - Q I J - if I = J then 1 else 0) * x J) else 0 -/ split_ifs <;> ring
  obtain ⟨p, w, e⟩ := p.inv one_pos fun I => Ds t I * d I
  --> p : PK (range nb) fun I J => Nr t I J - Q I J;  w : ℕ → ℝ
  --> e : ∀ i < nb, Ds t i * d i = ∑ j ∈ range nb, (Nr t i j - Q i j) • w j
  obtain ⟨c, e⟩ : ∃ c : ℕ → ℝ, ∀ I ∈ range nb, ∑ J ∈ range nb, Nr t I J * c J = Ds t I * d I := by
    refine ⟨fun k => w k - ∑ J ∈ range nb, (∑ l ∈ range nb, X k l * Nr t l J) * w J, fun I a => ?_⟩
    --> I : ℕ;  a : I ∈ range nb
    --> ⊢ ∑ J ∈ range nb, Nr t I J * (fun k => w k - ∑ J ∈ range nb, (∑ l ∈ range nb, X k l * Nr t l J) * w J) J = Ds t I * d I
    simp only [e I (mem_range.1 a), smul_eq_mul, mul_sub, sub_mul, sum_sub_distrib, mul_sum]; rw [sum_comm]
    --> ⊢ ∑ x ∈ range nb, Nr t I x * w x - ∑ y ∈ range nb, ∑ x ∈ range nb, Nr t I x * ((∑ l ∈ range nb, X x l * Nr t l y) * w y) = ∑ x ∈ range nb, Nr t I x * w x - ∑ x ∈ range nb, Q I x * w x
    simp only [Q, sum_mul, mul_assoc, Ni_comm t I]
  refine ⟨fun I => sN * Ds t I * c I, ?_⟩
  --> ⊢ … + ∑ I ∈ range nb, ∑ J ∈ range nb, (fun I => sN * Ds t I * c I) I * (Nr t I J / (sN * Ds t I * Ds t J)) * (fun I => sN * Ds t I * c I) J ≤ 2 * ∑ I ∈ range nb, (fun I => sN * Ds t I * c I) I * d I
  have p := mul_nonneg s1.le (p c); have q := F.a_X t h d
  --> p : 0 ≤ sN * ∑ i ∈ range nb, ∑ j ∈ range nb, c i * (fun I J => Nr t I J - Q I J) i j * c j
  simp +contextual only [mul_sub, sub_mul, sum_sub_distrib, Q, qsum, e] at p q
  --> p : 0 ≤ sN * ∑ x ∈ range nb, ∑ x_1 ∈ range nb, c x * Nr t x x_1 * c x_1 - sN * ∑ x ∈ range nb, ∑ x_1 ∈ range nb, Ds t x * d x * X x x_1 * (Ds t x_1 * d x_1)
  have e1 : ∑ I ∈ range nb, ∑ J ∈ range nb, d I * (Xr t I J * Ds t I * Ds t J / sX) * d J = sN * ∑ I ∈ range nb, ∑ J ∈ range nb, Ds t I * d I * X I J * (Ds t J * d J) := by
    simp only [mul_sum, X]; /-> ⊢ … = ∑ x ∈ range nb, ∑ i ∈ range nb, sN * (Ds t x * d x * (Xr t x i / (sN * sX)) * (Ds t i * d i)) -/ exact sc fun I _ => sc fun J _ => by field_simp
  have e2 : ∑ I ∈ range nb, ∑ J ∈ range nb, sN * Ds t I * c I * (Nr t I J / (sN * Ds t I * Ds t J)) * (sN * Ds t J * c J) = sN * ∑ I ∈ range nb, ∑ J ∈ range nb, c I * Nr t I J * c J := by
    simp only [mul_sum]; /-> ⊢ … = ∑ x ∈ range nb, ∑ i ∈ range nb, sN * (c x * Nr t x i * c i) -/ exact sc fun I _ => sc fun J _ => by have := s3 I; have := s3 J; /-> I : ℕ;  x✝¹ : I < nb;  J : ℕ;  x✝ : J < nb;  this✝ : 0 < Ds t I;  this : 0 < Ds t J  ⊢ sN * Ds t I * c I * (Nr t I J / (sN * Ds t I * Ds t J)) * (sN * Ds t J * c J) = sN * (c I * Nr t I J * c J) -/ field_simp
  have e3 : ∑ I ∈ range nb, sN * Ds t I * c I * d I = sN * ∑ I ∈ range nb, ∑ J ∈ range nb, c I * Nr t I J * c J := by
    simp +contextual only [mul_assoc, ← mul_sum, e]
    --> ⊢ sN * ∑ i ∈ range nb, Ds t i * (c i * d i) = sN * ∑ x ∈ range nb, c x * (Ds t x * d x)
    exact congrArg _ (sc fun _ _ => by ring)
  linarith
lemma block {t} (h : t < 2) (f : C2) (v : ℕ → ℝ) (V) (hV : V = ∑ J ∈ range 81, v J • Ga 1 (J / 9) (J % 9)) : ∃ U, mir2 U = sn t • U ∧
    ∑ I ∈ range nb, ∑ J ∈ range nb, ip (Ga 0 (pI I) (iq t I)) f * XX t I J * ip (Ga 0 (pI J) (iq t J)) f ≤ 2 * ip U f - KF U U - 2 * KF U V + 0.00001 * ∑ J ∈ range 81, v J * v J := by
  obtain ⟨c, a⟩ := invN F h fun I => ip (Ga 0 (pI I) (iq t I)) f
  --> c : ℕ → ℝ
  --> a : ∑ I ∈ range nb, ∑ J ∈ range nb, (ip (Ga 0 (pI I) (iq t I))) f * XX t I J * (ip (Ga 0 (pI J) (iq t J))) f + ∑ I ∈ range nb, ∑ J ∈ range nb, c I * (Nr t I J / (sN * Ds t I * Ds t J)) * c J ≤ 2 * ∑ I ∈ range nb, c I * (ip (Ga 0 (pI I) (iq t I))) f
  refine ⟨∑ I ∈ range nb, c I • Ga 0 (pI I) (iq t I), by simp only [map_sum, map_smul, Ga_mir, pq_par h, smul_sum, smul_comm (sn t)], ?_⟩
  --> ⊢ … ≤ 2 * (ip (∑ I ∈ range nb, c I • Ga 0 (pI I) (iq t I))) f - (KF (∑ I ∈ range nb, c I • Ga 0 (pI I) (iq t I))) (∑ I ∈ range nb, c I • Ga 0 (pI I) (iq t I)) - 2 * (KF (∑ I ∈ range nb, c I • Ga 0 (pI I) (iq t I))) V + 1e-5 * ∑ J ∈ range 81, v J * v J
  have n (I J) : (if J ≤ I then Nm t I J else Nm t J I) = KF (Ga 0 (pI I) (iq t I)) (Ga 0 (pI J) (iq t J)) := by
    simp only [Nm, T6_eq F two_pos]; split_ifs; /-> h✝ : J ≤ I  ⊢ (KF (Ga 0 (pI I) (iq t I))) (Ga 0 (pI J) (iq t J)) = (KF (Ga 0 (pI I) (iq t I))) (Ga 0 (pI J) (iq t J)) -/ exacts [rfl, KF_comm .., by omega]
  have p := F.a_N t h fun I => if I < nb then c I else v (I - nb)
  --> p : 0 ≤ ∑ i ∈ range (nb + 81), ∑ j ∈ range (nb + 81), (if i < nb then c i else v (i - nb)) * (fun I J => if I < nb then if J < nb then Nr t I J / (sN * Ds t I * Ds t J) - if J ≤ I then Nm t I J else Nm t J I else -2 * T6 1 (pI I) (iq t I) ((J - nb) / 9) ((J - nb) % 9) else if J < nb then 0 else kr (J - nb) (I - nb) * 1e-5) i j * if j < nb then c j else v (j - nb)
  have l (I) : ¬nb + I < nb := by omega
  have l' (I) (h : I ∈ range nb) : I < nb := mem_range.1 h
  simp only [n] at p
  --> p : 0 ≤ ∑ x ∈ range (nb + 81), ∑ x_1 ∈ range (nb + 81), ((if x < nb then c x else v (x - nb)) * if x < nb then if x_1 < nb then Nr t x x_1 / (sN * Ds t x * Ds t x_1) - (KF (Ga 0 (pI x) (iq t x))) (Ga 0 (pI x_1) (iq t x_1)) else -2 * T6 1 (pI x) (iq t x) ((x_1 - nb) / 9) ((x_1 - nb) % 9) else if x_1 < nb then 0 else kr (x_1 - nb) (x - nb) * 1e-5) * if x_1 < nb then c x_1 else v (x_1 - nb)
  simp +contextual only [sum_range_add _ nb 81, n, l, l', if_true, if_false, Nat.add_sub_cancel_left, T6_eq F one_lt_two, kr, mul_ite, ite_mul, mul_zero, zero_mul, sum_const_zero, sum_ite_eq', one_mul, sum_add_distrib, mul_sub, sub_mul, sum_sub_distrib] at p
  simp only [mul_left_comm _ (-2 : ℝ), mul_assoc (-2 : ℝ), mul_right_comm (v _) (0.00001 : ℝ), ← mul_sum, ← sum_mul] at p
  --> p : 0 ≤ … + -2 * ∑ i ∈ range nb, ∑ i_1 ∈ range 81, c i * (KF (Ga 0 (pI i) (iq t i))) (Ga 1 (i_1 / 9) (i_1 % 9)) * v i_1 + (0 + (∑ i ∈ range 81, v i * v i) * 1e-5)
  rw [hV, bil_sum, bil_sum]; simp only [LinearMap.map_sum₂, LinearMap.map_smul₂, smul_eq_mul]; /-> ⊢ … ≤ 2 * ∑ x ∈ range nb, c x * (ip (Ga 0 (pI x) (iq t x))) f - ∑ i ∈ range nb, ∑ j ∈ range nb, c i * (KF (Ga 0 (pI i) (iq t i))) (Ga 0 (pI j) (iq t j)) * c j - 2 * ∑ i ∈ range nb, ∑ j ∈ range 81, c i * (KF (Ga 0 (pI i) (iq t i))) (Ga 1 (j / 9) (j % 9)) * v j + 1e-5 * ∑ J ∈ range 81, v J * v J -/ linarith
lemma two : Two kk BB := by
  refine ⟨by unfold BB S4; spn, fun f => ?_⟩
  --> f : Nice (Space × Space)
  --> ⊢ ∃ G, (BB fun a b => (ip ((ten a.1) a.2)) f * (ip ((ten b.1) b.2)) f) ≤ 2 * (ip G) f - ∫ (x : Space × Space), kk x * G x * G x
  let d (p q) := ip (Ga 0 p q) f
  obtain ⟨V, hV⟩ : ∃ V, V = ∑ J ∈ range 81, d (J / 9) (J % 9) • Ga 1 (J / 9) (J % 9) := ⟨_, rfl⟩
  obtain ⟨U, a, b⟩ := block F two_pos f _ V hV
  --> U : C2;  a : mir2 U = sn 0 • U
  --> b : ∑ I ∈ range nb, ∑ J ∈ range nb, (ip (Ga 0 (pI I) (iq 0 I))) f * XX 0 I J * (ip (Ga 0 (pI J) (iq 0 J))) f ≤ 2 * (ip U) f - (KF U) U - 2 * (KF U) V + 1e-5 * ∑ J ∈ range 81, d (J / 9) (J % 9) * d (J / 9) (J % 9)
  obtain ⟨U', a', b'⟩ := block F one_lt_two f _ V hV
  --> U' : C2;  a' : mir2 U' = sn 1 • U'
  --> b' : ∑ I ∈ range nb, ∑ J ∈ range nb, (ip (Ga 0 (pI I) (iq 1 I))) f * XX 1 I J * (ip (Ga 0 (pI J) (iq 1 J))) f ≤ 2 * (ip U') f - (KF U') U' - 2 * (KF U') V + 1e-5 * ∑ J ∈ range 81, d (J / 9) (J % 9) * d (J / 9) (J % 9)
  refine ⟨U + U' + V, ?_⟩
  --> ⊢ … ≤ 2 * (ip (U + U' + V)) f - ∫ (x : Space × Space), kk x * (U + U' + V) x * (U + U' + V) x
  have o := KF_mir U U'
  --> o : (KF (mir2 U)) U' = (KF U) (mir2 U')
  simp [a, a'] at o
  --> o : (KF U) U' = -(KF U) U'
  have hV : V = ∑ I ∈ sq2 9, d I.1 I.2 • Ga 1 I.1 I.2 := by
    ext x; /-> x : Space × Space  ⊢ V x = (∑ I ∈ sq2 9, d I.1 I.2 • Ga 1 I.1 I.2) x -/ simpa only [hV, sum_product, sum_ap] using sum_dm 9 9 fun i j => (d i j • Ga 1 i j) x
  have e0 : ∑ J ∈ range 81, _ = _ := sum_dm 9 9 fun i j => d i j * d i j
  --> e0 : ∑ J ∈ range 81, d (J / 9) (J % 9) * d (J / 9) (J % 9) = ∑ i ∈ range 9, ∑ j ∈ range 9, d i j * d i j
  have e1 : S4 M (fun p q r s => C5 p q r s * (d p q * d r s)) = ∑ t ∈ range 2, ∑ I ∈ range nb, ∑ J ∈ range nb, ip (Ga 0 (pI I) (iq t I)) f * XX t I J * ip (Ga 0 (pI J) (iq t J)) f := by
    trans S4 M fun p q r s => if (p + q) % 2 = (r + s) % 2 then d p q * C5 p q r s * d r s else 0
    --> ⊢ … = S4 M fun p q r s => if (p + q) % 2 = (r + s) % 2 then d p q * C5 p q r s * d r s else 0
    · refine S4c fun p a q b r c s e => ?_
      --> p : ℕ;  a : p < M;  q : ℕ;  b : q < M;  r : ℕ;  c : r < M;  s : ℕ;  e : s < M
      --> ⊢ C5 p q r s * (d p q * d r s) = if (p + q) % 2 = (r + s) % 2 then d p q * C5 p q r s * d r s else 0
      split_ifs with h
      --> h : (p + q) % 2 = (r + s) % 2  ⊢ C5 p q r s * (d p q * d r s) = d p q * C5 p q r s * d r s
      · ring
      --> h : ¬(p + q) % 2 = (r + s) % 2  ⊢ C5 p q r s * (d p q * d r s) = 0
      have : kr p r * kr q s = 0 := by unfold kr; /-> ⊢ ((if p = r then 1 else 0) * if q = s then 1 else 0) = 0 -/ split_ifs <;> first | omega | ring1
      simp [C5, Ah, h, this, (F.a_par p a q b r c s e).resolve_left h, (F.a_par q b p a s e r c).resolve_left (by omega)]
    --> ⊢ (S4 M fun p q r s => if (p + q) % 2 = (r + s) % 2 then d p q * C5 p q r s * d r s else 0) = …
    rw [S4, sum_pq]; refine sc fun t h => sc fun I _ => ?_
    --> t : ℕ;  h : t < 2;  I : ℕ;  x✝ : I < nb
    --> ⊢ (∑ r ∈ range M, ∑ s ∈ range M, if (pI I + iq t I) % 2 = (r + s) % 2 then d (pI I) (iq t I) * C5 (pI I) (iq t I) r s * d r s else 0) = …
    rw [sum_pq, sr2]; simp only [pq_par h, pq_par two_pos, pq_par one_lt_two]
    --> ⊢ ((∑ x ∈ range nb, if t = 0 then d (pI I) (iq t I) * C5 (pI I) (iq t I) (pI x) (iq 0 x) * d (pI x) (iq 0 x) else 0) + ∑ x ∈ range nb, if t = 1 then d (pI I) (iq t I) * C5 (pI I) (iq t I) (pI x) (iq 1 x) * d (pI x) (iq 1 x) else 0) = …
    interval_cases t <;> simp [XX, d]
  have e2 : S4 9 (fun p q r s => Ah p q r s * (d p q * d r s)) = KF V V + 0.00002 * ∑ i ∈ range 9, ∑ j ∈ range 9, d i j * d i j := by
    rw [hV, bil_sum]; simp only [sum_product, mul_sum, ← sum_add_distrib]; refine sc fun p a => sc fun q b => ?_
    --> p : ℕ;  a : p < 9;  q : ℕ;  b : q < 9
    --> ⊢ ∑ r ∈ range 9, ∑ s ∈ range 9, (fun p q r s => Ah p q r s * (d p q * d r s)) p q r s = ∑ x ∈ range 9, ∑ x_1 ∈ range 9, d p q * (KF (Ga 1 p q)) (Ga 1 x x_1) * d x x_1 + 2e-5 * (d p q * d p q)
    simp only [Ah_eq F, add_mul, sum_add_distrib]; congr 1
    --> ⊢ ∑ x ∈ range 9, ∑ x_1 ∈ range 9, (KF (Ga 1 p q)) (Ga 1 x x_1) * (d p q * d x x_1) = …
    · exact sc fun _ _ => sc fun _ _ => by ring
    --> ⊢ ∑ x ∈ range 9, ∑ x_1 ∈ range 9, 2e-5 * (dl p x * dl q x_1) * (d p q * d x x_1) = 2e-5 * (d p q * d p q)
    · simp [dl, a, b]
  have e3 : ∑ i ∈ range 9, ∑ j ∈ range 9, ∑ t ∈ range 2, ∑ a ∈ range ne, ∑ b ∈ range ne, ys t i j a b * (ip (ten (sp t a) (sp (tb t i j) b)) f * d i j) = ip V f := by
    simp only [hV, sum_product, Ga1 F, LinearMap.map_sum₂, LinearMap.map_smul₂, smul_eq_mul, mul_comm (d _ _), sum_mul, mul_assoc]
  change S4 M (fun p q r s => C5 p q r s * (d p q * d r s)) + -1 * S4 9 (fun p q r s => Ah p q r s * (d p q * d r s)) + 2 * ∑ i ∈ range 9, ∑ j ∈ range 9, ∑ t ∈ range 2, ∑ a ∈ range ne, ∑ b ∈ range ne, ys t i j a b * (ip (ten (sp t a) (sp (tb t i j) b)) f * d i j) ≤ _ - KF (U + U' + V) (U + U' + V)
  --> ⊢ ((S4 M fun p q r s => C5 p q r s * (d p q * d r s)) + -1 * S4 9 fun p q r s => Ah p q r s * (d p q * d r s)) + 2 * ∑ i ∈ range 9, ∑ j ∈ range 9, ∑ t ∈ range 2, ∑ a ∈ range ne, ∑ b ∈ range ne, ys t i j a b * ((ip ((ten (sp t a)) (sp (tb t i j) b))) f * d i j) ≤ 2 * (ip (U + U' + V)) f - (KF (U + U' + V)) (U + U' + V)
  rw [e1, e2, e3, sr2, ← e0]; simp only [map_add, LinearMap.add_apply]; linarith [KF_comm U U', KF_comm U V, KF_comm U' V]
end P
end

noncomputable section
open MeasureTheory Finset Real Numerics
namespace P
set_option maxHeartbeats 400000
lemma s12 (n f) : S4 n f = S4 n fun p q r s => f q p r s := sum_comm
lemma s23 (n f) : S4 n f = S4 n fun p q r s => f p r q s := sc fun _ _ => sum_comm
lemma s34 (n f) : S4 n f = S4 n fun p q r s => f p q s r := sc fun _ _ => sc fun _ _ => sum_comm
def Lv (w t k : ℕ) (I : ℕ × ℕ) : ℝ := if (I.1 + I.2) % 2 = t then Ls (2 * w + t) (ix I.1 I.2) * (LL (2 * w + t) (ix I.1 I.2) k - 32768) else 0
lemma Z0_eq (w I J) : Z0 w I J = ∑ k ∈ range (rk w), Ls w I * (LL w I k - 32768) * (Ls w J * (LL w J k - 32768)) := by
  have : (if J ≤ I then LP w I J else LP w J I) = ∑ k ∈ range (rk w), LL w I k * LL w J k := by
    unfold LP; split_ifs; /-> h✝ : J ≤ I  ⊢ ∑ k ∈ range (rk w), LL w I k * LL w J k = ∑ k ∈ range (rk w), LL w I k * LL w J k -/ exacts [rfl, sc fun _ _ => mul_comm .., by omega]
  rw [Z0, this]; simp only [mul_mul_mul_comm (Ls w I) _ (Ls w J), ← mul_sum]; congr 1
  --> ⊢ ↑(∑ k ∈ range (rk w), LL w I k * LL w J k + rk w * 1073741824) - ↑(32768 * (LS w I + LS w J)) = ∑ i ∈ range (rk w), (↑(LL w I i) - 32768) * (↑(LL w J i) - 32768)
  simp only [LS, mul_sub, sub_mul, sum_sub_distrib, ← sum_mul, ← mul_sum, sum_const, card_range, nsmul_eq_mul, Nat.cast_add, Nat.cast_mul, Nat.cast_sum, Nat.cast_ofNat]; /-> ⊢ ∑ x ∈ range (rk w), ↑(LL w I x) * ↑(LL w J x) + ↑(rk w) * 1073741824 - 32768 * (∑ x ∈ range (rk w), ↑(LL w I x) + ∑ x ∈ range (rk w), ↑(LL w J x)) = ∑ x ∈ range (rk w), ↑(LL w I x) * ↑(LL w J x) - 32768 * ∑ i ∈ range (rk w), ↑(LL w J i) - ((∑ i ∈ range (rk w), ↑(LL w I i)) * 32768 - ↑(rk w) * 32768 * 32768) -/ ring
lemma Z_sum (w) (K : ℕ × ℕ → ℕ × ℕ → ℝ) : ∑ t ∈ range 2, ∑ k ∈ range (rk (2 * w + t)), ∑ I ∈ sq2 M, ∑ J ∈ sq2 M, Lv w t k I * K I J * Lv w t k J = S4 M fun p q r s => Z w p q r s * K (p, q) (r, s) := by
  rw [sc fun t _ => sum_rot .., sum_rot]; simp only [sum_product]; refine S4c fun p _ q _ r _ s _ => ?_
  --> p : ℕ;  x✝³ : p < M;  q : ℕ;  x✝² : q < M;  r : ℕ;  x✝¹ : r < M;  s : ℕ;  x✝ : s < M
  --> ⊢ ∑ i ∈ range 2, ∑ i_1 ∈ range (rk (2 * w + i)), Lv w i i_1 (p, q) * K (p, q) (r, s) * Lv w i i_1 (r, s) = Z w p q r s * K (p, q) (r, s)
  simp only [mul_right_comm _ (K _ _), ← sum_mul]; congr 1
  --> ⊢ ∑ i ∈ range 2, ∑ i_1 ∈ range (rk (2 * w + i)), Lv w i i_1 (p, q) * Lv w i i_1 (r, s) = Z w p q r s
  simp only [Z, Z0_eq, Lv, sr2]
  rcases Nat.mod_two_eq_zero_or_one (p + q) with h | h <;> rcases Nat.mod_two_eq_zero_or_one (r + s) with k | k <;> simp [h, k]
lemma Z_pos (w) {K} (h : PK (sq2 M) K) : 0 ≤ S4 M fun p q r s => Z w p q r s * K (p, q) (r, s) := by
  rw [← Z_sum]; /-> ⊢ 0 ≤ ∑ t ∈ range 2, ∑ k ∈ range (rk (2 * w + t)), ∑ I ∈ sq2 M, ∑ J ∈ sq2 M, Lv w t k I * K I J * Lv w t k J -/ exact sum_nonneg fun _ _ => sum_nonneg fun _ _ => h _
lemma Z1_pos (w) {K} (h : PK (range M) K) : 0 ≤ ∑ p ∈ range M, ∑ q ∈ range M, Z1 w p q * K p q :=
  PK.tr (fun x => by simp only [Z1, gram2]; positivity) (fun _ _ => sc fun _ _ => mul_comm ..) h
section
variable (z : ℕ → ℕ → ℕ → ℕ → ℝ) (g : ℕ → ℕ → ℝ)
macro "ctr" : tactic => `(tactic| (simp only [sum_mul]; rw [← sum_rot]; first | (simp +contextual [S4, dl]; done) | (rw [s12]; simp +contextual [S4, dl])))
lemma k13 : S4 M (fun p q r s => z p q r s * (dl p r * g q s)) = ∑ p ∈ range M, ∑ q ∈ range M, (∑ m ∈ range M, z m p m q) * g p q := by ctr
lemma k24 : S4 M (fun p q r s => z p q r s * (dl q s * g p r)) = ∑ p ∈ range M, ∑ q ∈ range M, (∑ m ∈ range M, z p m q m) * g p q := by ctr
lemma k14 : S4 M (fun p q r s => z p q r s * (dl p s * g q r)) = ∑ p ∈ range M, ∑ q ∈ range M, (∑ m ∈ range M, z m p q m) * g p q := by ctr
lemma k23 : S4 M (fun p q r s => z p q r s * (dl q r * g p s)) = ∑ p ∈ range M, ∑ q ∈ range M, (∑ m ∈ range M, z p m m q) * g p q := by ctr
lemma k12 (c : ℝ) : ∑ p ∈ range M, ∑ q ∈ range M, g p q * (dl p q * c) = (∑ p ∈ range M, g p p) * c := by simp +contextual [dl, sum_mul]
lemma S4a (n) (y : ℕ → ℕ → ℕ → ℕ → ℝ) : S4 n (fun p q r s => z p q r s + y p q r s) = S4 n z + S4 n y := by simp only [S4, sum_add_distrib]
lemma S4s (n) (y : ℕ → ℕ → ℕ → ℕ → ℝ) : S4 n (fun p q r s => z p q r s - y p q r s) = S4 n z - S4 n y := by simp only [S4, sum_sub_distrib]
lemma S4m (n) (c : ℝ) : S4 n (fun p q r s => c * z p q r s) = c * S4 n z := by simp only [S4, mul_sum]
end
variable (Ψ : V 18)
def gu (p q : ℕ) := g1 Ψ (uu p) (uu q)
def Du (p q r s : ℕ) := D Ψ (uu p) (uu q) (uu r) (uu s)
lemma sos (U : Sub1 M uu) : 0 ≤ C0 * vp Ψ Ψ + ∑ p ∈ range M, ∑ q ∈ range M, C1 p q * gu Ψ p q + S4 M fun p q r s => Cb p q r s * Du Ψ p q r s := by
  have a := sum_nonneg (s := range 2) fun t _ => sum_nonneg (s := range (rk (2 * 0 + t))) fun k _ => c_G1 Ψ U (Lv 0 t k) (Lc t k)
  --> a : 0 ≤ ∑ i ∈ range 2, ∑ i_1 ∈ range (rk (2 * 0 + i)), (Lc i i_1 * Lc i i_1 * (vp Ψ) Ψ + 2 * Lc i i_1 * ∑ I ∈ sq2 M, Lv 0 i i_1 I * g1 Ψ (uu I.1) (uu I.2) + ∑ I ∈ sq2 M, ∑ K ∈ sq2 M, Lv 0 i i_1 I * (dl I.1 K.1 * g1 Ψ (uu I.2) (uu K.2) + D Ψ (uu I.2) (uu K.1) (uu I.1) (uu K.2)) * Lv 0 i i_1 K)
  have b := Z_pos 1 (c_G3 Ψ U); have c := Z_pos 2 (c_Q Ψ U)
  --> b : 0 ≤ S4 M fun p q r s => Z 1 p q r s * (3 * (dl (p, q).1 (r, s).1 * g1 Ψ (uu (p, q).2) (uu (r, s).2)) - D Ψ (uu (p, q).2) (uu (r, s).1) (uu (p, q).1) (uu (r, s).2) - 2 * D Ψ (uu (p, q).2) (uu (r, s).1) (uu (r, s).2) (uu (p, q).1))
  have d := Z1_pos 0 (c_N Ψ U); have e := Z1_pos 1 (c_H Ψ U); have f := Z1_pos 2 (c_h Ψ U)
  --> d : 0 ≤ ∑ p ∈ range M, ∑ q ∈ range M, Z1 0 p q * (17 * g1 Ψ (uu p) (uu q) - ∑ r ∈ range M, D Ψ (uu p) (uu r) (uu q) (uu r))
  --> e : 0 ≤ ∑ p ∈ range M, ∑ q ∈ range M, Z1 1 p q * (dl p q * (36 * (vp Ψ) Ψ - 2 * ∑ r ∈ range M, g1 Ψ (uu r) (uu r)) - (17 * g1 Ψ (uu p) (uu q) - ∑ r ∈ range M, D Ψ (uu p) (uu r) (uu q) (uu r)))
  --> f : 0 ≤ ∑ p ∈ range M, ∑ q ∈ range M, Z1 2 p q * (2 * dl p q * (vp Ψ) Ψ - g1 Ψ (uu p) (uu q))
  simp only [← gu.eq_1, ← Du.eq_1] at a b c d e f
  --> a : 0 ≤ ∑ x ∈ range 2, ∑ x_1 ∈ range (rk (2 * 0 + x)), (Lc x x_1 * Lc x x_1 * (vp Ψ) Ψ + 2 * Lc x x_1 * ∑ x_2 ∈ sq2 M, Lv 0 x x_1 x_2 * gu Ψ x_2.1 x_2.2 + ∑ x_2 ∈ sq2 M, ∑ x_3 ∈ sq2 M, Lv 0 x x_1 x_2 * (dl x_2.1 x_3.1 * gu Ψ x_2.2 x_3.2 + Du Ψ x_2.2 x_3.1 x_2.1 x_3.2) * Lv 0 x x_1 x_3)
  --> b : 0 ≤ S4 M fun p q r s => Z 1 p q r s * (3 * (dl p r * gu Ψ q s) - Du Ψ q r p s - 2 * Du Ψ q r s p)
  --> c : 0 ≤ S4 M fun p q r s => Z 2 p q r s * (Du Ψ p q r s + 2 * (dl p r * (dl q s * (vp Ψ) Ψ - gu Ψ q s)) + 2 * (dl q s * (dl p r * (vp Ψ) Ψ - gu Ψ p r)) - dl p s * (dl q r * (vp Ψ) Ψ - gu Ψ q r) - dl q r * (dl p s * (vp Ψ) Ψ - gu Ψ p s))
  --> d : 0 ≤ ∑ x ∈ range M, ∑ x_1 ∈ range M, Z1 0 x x_1 * (17 * gu Ψ x x_1 - ∑ x_2 ∈ range M, Du Ψ x x_2 x_1 x_2)
  --> e : 0 ≤ ∑ x ∈ range M, ∑ x_1 ∈ range M, Z1 1 x x_1 * (dl x x_1 * (36 * (vp Ψ) Ψ - 2 * ∑ x ∈ range M, gu Ψ x x) - (17 * gu Ψ x x_1 - ∑ x_2 ∈ range M, Du Ψ x x_2 x_1 x_2))
  --> f : 0 ≤ ∑ x ∈ range M, ∑ x_1 ∈ range M, Z1 2 x x_1 * (2 * dl x x_1 * (vp Ψ) Ψ - gu Ψ x x_1)
  generalize gu Ψ = g at *; generalize Du Ψ = D at *; generalize vp Ψ Ψ = n at *
  --> g : ℕ → ℕ → ℝ;  D : ℕ → ℕ → ℕ → ℕ → ℝ
  --> b : 0 ≤ S4 M fun p q r s => Z 1 p q r s * (3 * (dl p r * g q s) - D q r p s - 2 * D q r s p)
  --> d : 0 ≤ ∑ x ∈ range M, ∑ x_1 ∈ range M, Z1 0 x x_1 * (17 * g x x_1 - ∑ x_2 ∈ range M, D x x_2 x_1 x_2)
  --> n : ℝ;  f : 0 ≤ ∑ x ∈ range M, ∑ x_1 ∈ range M, Z1 2 x x_1 * (2 * dl x x_1 * n - g x x_1)
  --> a : 0 ≤ ∑ x ∈ range 2, ∑ x_1 ∈ range (rk (2 * 0 + x)), (Lc x x_1 * Lc x x_1 * n + 2 * Lc x x_1 * ∑ x_2 ∈ sq2 M, Lv 0 x x_1 x_2 * g x_2.1 x_2.2 + ∑ x_2 ∈ sq2 M, ∑ x_3 ∈ sq2 M, Lv 0 x x_1 x_2 * (dl x_2.1 x_3.1 * g x_2.2 x_3.2 + D x_2.2 x_3.1 x_2.1 x_3.2) * Lv 0 x x_1 x_3)
  --> c : 0 ≤ S4 M fun p q r s => Z 2 p q r s * (D p q r s + 2 * (dl p r * (dl q s * n - g q s)) + 2 * (dl q s * (dl p r * n - g p r)) - dl p s * (dl q r * n - g q r) - dl q r * (dl p s * n - g p s))
  --> e : 0 ≤ ∑ x ∈ range M, ∑ x_1 ∈ range M, Z1 1 x x_1 * (dl x x_1 * (36 * n - 2 * ∑ x ∈ range M, g x x) - (17 * g x x_1 - ∑ x_2 ∈ range M, D x x_2 x_1 x_2))
  --> ⊢ 0 ≤ C0 * n + ∑ p ∈ range M, ∑ q ∈ range M, C1 p q * g p q + S4 M fun p q r s => Cb p q r s * D p q r s
  have e1 : ∑ t ∈ range 2, ∑ k ∈ range (rk (2 * 0 + t)), 2 * Lc t k * ∑ I ∈ sq2 M, Lv 0 t k I * g I.1 I.2 = 2 * ∑ p ∈ range M, ∑ q ∈ range M, Zc p q * g p q := by
    simp only [mul_sum]; rw [sc fun t _ => sum_comm, sum_comm, sum_product]; refine sc fun p _ => sc fun q _ => ?_
    --> p : ℕ;  x✝¹ : p < M;  q : ℕ;  x✝ : q < M
    --> ⊢ ∑ x ∈ range 2, ∑ x_1 ∈ range (rk (2 * 0 + x)), 2 * Lc x x_1 * (Lv 0 x x_1 (p, q) * g (p, q).1 (p, q).2) = 2 * (Zc p q * g p q)
    rcases Nat.mod_two_eq_zero_or_one (p + q) with h | h <;> simp [Zc, Lv, h, sr2, sum_mul, mul_sum, mul_assoc]
  simp only [sum_add_distrib, e1, Z_sum] at a
  --> a : 0 ≤ ∑ x ∈ range 2, ∑ x_1 ∈ range (rk (2 * 0 + x)), Lc x x_1 * Lc x x_1 * n + 2 * ∑ p ∈ range M, ∑ q ∈ range M, Zc p q * g p q + S4 M fun p q r s => Z 0 p q r s * (dl p r * g q s + D q r p s)
  have e2 := k12 ZQ n
  --> e2 : ∑ p ∈ range M, ∑ q ∈ range M, ZQ p q * (dl p q * n) = (∑ p ∈ range M, ZQ p p) * n
  obtain ⟨h, hh⟩ : ∃ h : ℕ → ℕ → ℝ, ∀ p q, dl p q * n - g p q = h p q := ⟨_, fun _ _ => rfl⟩
  simp only [hh] at c
  --> c : 0 ≤ S4 M fun p q r s => Z 2 p q r s * (D p q r s + 2 * (dl p r * h q s) + 2 * (dl q s * h p r) - dl p s * h q r - dl q r * h p s)
  have e3 : ∑ p ∈ range M, ∑ q ∈ range M, ZQ p q * h p q = (∑ p ∈ range M, ZQ p p) * n - ∑ p ∈ range M, ∑ q ∈ range M, ZQ p q * g p q := by
    simp only [← hh, mul_sub, sum_sub_distrib, k12]
  conv_lhs at e3 => simp only [ZQ, sum_sub_distrib, sum_add_distrib, add_mul, sub_mul, ← mul_sum, mul_assoc]
  --> e3 : 2 * ∑ i ∈ range M, ∑ i_1 ∈ range M, (∑ i_2 ∈ range M, Z 2 i_2 i i_2 i_1) * h i i_1 + 2 * ∑ i ∈ range M, ∑ i_1 ∈ range M, (∑ i_2 ∈ range M, Z 2 i i_2 i_1 i_2) * h i i_1 - ∑ x ∈ range M, ∑ x_1 ∈ range M, (∑ x_2 ∈ range M, Z 2 x_2 x x_1 x_2) * h x x_1 - ∑ x ∈ range M, ∑ x_1 ∈ range M, (∑ x_2 ∈ range M, Z 2 x x_2 x_2 x_1) * h x x_1 = …
  simp only [mul_add, mul_sub, S4a, S4s, mul_left_comm _ (2 : ℝ), mul_left_comm (Z ..) (3 : ℝ), S4m, k13, k14, k23, k24, ← sum_mul] at a b c
  --> a : 0 ≤ (∑ i ∈ range 2, ∑ i_1 ∈ range (rk (2 * 0 + i)), Lc i i_1 * Lc i i_1) * n + … + (∑ p ∈ range M, ∑ q ∈ range M, (∑ m ∈ range M, Z 0 m p m q) * g p q + S4 M fun p q r s => Z 0 p q r s * D q r p s)
  --> b : 0 ≤ (3 * ∑ p ∈ range M, ∑ q ∈ range M, (∑ m ∈ range M, Z 1 m p m q) * g p q - S4 M fun p q r s => Z 1 p q r s * D q r p s) - 2 * S4 M fun p q r s => Z 1 p q r s * D q r s p
  --> c : 0 ≤ (S4 M fun p q r s => Z 2 p q r s * D p q r s) + 2 * ∑ p ∈ range M, ∑ q ∈ range M, (∑ m ∈ range M, Z 2 m p m q) * h p q + 2 * ∑ p ∈ range M, ∑ q ∈ range M, (∑ m ∈ range M, Z 2 p m q m) * h p q - ∑ p ∈ range M, ∑ q ∈ range M, (∑ m ∈ range M, Z 2 m p q m) * h p q - ∑ p ∈ range M, ∑ q ∈ range M, (∑ m ∈ range M, Z 2 p m m q) * h p q
  simp only [mul_sub (Z1 ..), sum_sub_distrib, mul_assoc, mul_left_comm (Z1 ..) (2 : ℝ), mul_left_comm (Z1 ..) (17 : ℝ), ← mul_sum, k12] at d e f
  --> d : 0 ≤ 17 * ∑ i ∈ range M, ∑ i_1 ∈ range M, Z1 0 i i_1 * g i i_1 - ∑ x ∈ range M, ∑ x_1 ∈ range M, Z1 0 x x_1 * ∑ x_2 ∈ range M, D x x_2 x_1 x_2
  --> e : 0 ≤ (∑ p ∈ range M, Z1 1 p p) * (36 * n - 2 * ∑ x ∈ range M, g x x) - (17 * ∑ i ∈ range M, ∑ i_1 ∈ range M, Z1 1 i i_1 * g i i_1 - ∑ x ∈ range M, ∑ x_1 ∈ range M, Z1 1 x x_1 * ∑ x_2 ∈ range M, D x x_2 x_1 x_2)
  --> f : 0 ≤ 2 * ((∑ p ∈ range M, Z1 2 p p) * n) - ∑ x ∈ range M, ∑ x_1 ∈ range M, Z1 2 x x_1 * g x x_1
  have e4 (w) : S4 M (fun p q r s => Z w r p q s * D p q r s) = S4 M fun p q r s => Z w p q r s * D q r p s := by rw [s23, s12]
  have e5 : S4 M (fun p q r s => Z 1 s p q r * D p q r s) = S4 M fun p q r s => Z 1 p q r s * D q r s p := by rw [s34, s23, s12]
  have e6 (w) : S4 M (fun p q r s => dl q s * (Z1 w p r * D p q r s)) = ∑ p ∈ range M, ∑ q ∈ range M, Z1 w p q * ∑ m ∈ range M, D p m q m :=
    (S4c (by intros; ring)).trans ((k24 D (Z1 w)).trans (sc fun _ _ => sc fun _ _ => mul_comm ..))
  have e7 : ∑ p ∈ range M, ∑ q ∈ range M, dl p q * g p q = ∑ p ∈ range M, g p p := by simp +contextual [dl]
  simp only [C0, C1, Cb, kr_eq, add_mul, sub_mul, mul_sub, mul_assoc, sum_add_distrib, sum_sub_distrib, ← mul_sum, S4a, S4s, S4m, e4, e5, e6, e7]
  simp only [mul_zero, zero_add] at a
  --> a : 0 ≤ (∑ x ∈ range 2, ∑ x_1 ∈ range (rk x), Lc x x_1 * Lc x x_1) * n + … + …  ⊢ (long)
  simp only [Zt]; linarith
lemma tb_lt (t i j) : tb t i j < 2 := Nat.mod_lt _ two_pos
lemma tb_comm (t i j) : tb t j i = tb t i j := by unfold tb; /-> ⊢ (t + j + i) % 2 = (t + i + j) % 2 -/ omega
lemma tb_tb {t} (h : t < 2) (i j) : tb (tb t i j) i j = t := by unfold tb; /-> ⊢ ((t + i + j) % 2 + i + j) % 2 = t -/ omega
lemma sum_tb (i j) (f : ℕ → ℝ) : ∑ t ∈ range 2, f t = ∑ t ∈ range 2, f (tb t i j) := by
  have : (tb 0 i j = 0 ∧ tb 1 i j = 1) ∨ (tb 0 i j = 1 ∧ tb 1 i j = 0) := by unfold tb; /-> ⊢ (0 + i + j) % 2 = 0 ∧ (1 + i + j) % 2 = 1 ∨ (0 + i + j) % 2 = 1 ∧ (1 + i + j) % 2 = 0 -/ omega
  rcases this with h | h <;> simp [sr2, h, add_comm]
lemma ys_zero {a b} (h : yz b a = 0) (t i j) : ys t i j a b = 0 := by
  unfold yz at h; split_ifs at h with k
  --> k : nm ≤ li b a 0 ∧ nm ≤ li b a 1 ∧ nm ≤ li a b 0 ∧ nm ≤ li a b 1;  h : 0 = 0
  simp only [← not_lt] at k; simp only [ys, y1, y0, k]; /-> k : ¬li b a 0 < nm ∧ ¬li b a 1 < nm ∧ ¬li a b 0 < nm ∧ ¬li a b 1 < nm  ⊢ ((if False then Y i j (li a b 0) else 0) + pm (tb t i j) * if False then Y i j (li a b 1) else 0) / 2 + ((if False then Y j i (li b a 0) else 0) + pm t * if False then Y j i (li b a 1) else 0) / 2 = 0 -/ simp
lemma yskip (F : FS) {b} (h : b < ne) (t i j) (f : ℕ → ℝ) : ∑ n ∈ range (yp b ne), ys t i j (yl b n) b * f (yl b n) = ∑ a ∈ range ne, ys t i j a b * f a := by
  rw [← sum_fiberwise_of_maps_to' (g := yl b) (t := range ne) (fun _ _ => mem_range.2 (Nat.mod_lt _ (by omega))) fun a => ys t i j a b * f a]
  --> ⊢ ∑ j_1 ∈ range ne, ∑ i_1 ∈ range (yp b ne) with yl b i_1 = j_1, ys t i j j_1 b * f j_1 = ∑ a ∈ range ne, ys t i j a b * f a
  refine sc fun a l => ?_
  --> a : ℕ;  l : a < ne
  --> ⊢ ∑ i_1 ∈ range (yp b ne) with yl b i_1 = a, ys t i j a b * f a = ys t i j a b * f a
  rw [sum_const, card_filter, F.a_yl b h a l]
  --> ⊢ yz b a • (ys t i j a b * f a) = ys t i j a b * f a
  have : yz b a = 0 ∨ yz b a = 1 := by unfold yz; /-> ⊢ (if nm ≤ li b a 0 ∧ nm ≤ li b a 1 ∧ nm ≤ li a b 0 ∧ nm ≤ li a b 1 then 0 else 1) = 0 ∨ (if nm ≤ li b a 0 ∧ nm ≤ li b a 1 ∧ nm ≤ li a b 0 ∧ nm ≤ li a b 1 then 0 else 1) = 1 -/ split_ifs <;> simp
  rcases this with h | h <;> simp [ys_zero, h]
lemma pp_eq {t} (h : t < 2) (a) : pp t a = ∑ p ∈ range M, B t p a • uu p := by
  simp only [M, sum2, sr2, B, dm2 _ two_pos, dm2 _ one_lt_two]; /-> ⊢ pp t a = ∑ x ∈ range H, (if 0 = t then B0 t a x else 0) • uu (2 * x + 0) + ∑ x ∈ range H, (if 1 = t then B0 t a x else 0) • uu (2 * x + 1) -/ interval_cases t <;> simp [pp]
def xf (v : ℕ → ℕ → C) (t : ℕ) (I : ℕ × ℕ) (a : ℕ) : C := ∑ b ∈ range ne, ys t I.1 I.2 a b • v (tb t I.1 I.2) b
lemma ssum (s t : Finset ℕ) (c : ℕ → ℝ) (d : ℕ → ℕ → ℝ) (v : ℕ → C) : ∑ b ∈ s, c b • ∑ p ∈ t, d b p • v p = ∑ p ∈ t, (∑ b ∈ s, c b * d b p) • v p := by
  simp only [smul_sum, sum_smul, mul_smul]; /-> ⊢ ∑ x ∈ s, ∑ x_1 ∈ t, c x • d x x_1 • v x_1 = ∑ x ∈ t, ∑ x_1 ∈ s, c x_1 • d x_1 x • v x -/ exact sum_comm
lemma xp_eq (t I a) : xf pp t I a = ∑ p ∈ range M, xP t I.1 I.2 p a • uu p := by
  simp only [xf, pp_eq (tb_lt ..), ssum]; refine sc fun p _ => ?_
  --> p : ℕ;  x✝ : p < M
  --> ⊢ (∑ b ∈ range ne, ys t I.1 I.2 a b * B (tb t I.1 I.2) p b) • uu p = xP t I.1 I.2 p a • uu p
  unfold xP B; /-> ⊢ (∑ b ∈ range ne, ys t I.1 I.2 a b * if p % 2 = tb t I.1 I.2 then B0 (tb t I.1 I.2) b (p / 2) else 0) • uu p = (if p % 2 = tb t I.1 I.2 then ∑ b ∈ range ne, ys t I.1 I.2 a b * if p % 2 = tb t I.1 I.2 then B0 (tb t I.1 I.2) b (p / 2) else 0 else 0) • uu p -/ split_ifs <;> simp
lemma Rx_eq (t I a) : ∑ b ∈ range ne, R t a b • xf pp t I b = ∑ p ∈ range M, Rx t I.1 I.2 p a • uu p := by
  simp only [xp_eq, ssum]; refine sc fun p _ => ?_
  --> p : ℕ;  x✝ : p < M  ⊢ (∑ b ∈ range ne, R t a b * xP t I.1 I.2 p b) • uu p = Rx t I.1 I.2 p a • uu p
  unfold Rx xP; /-> ⊢ (∑ b ∈ range ne, R t a b * if p % 2 = tb t I.1 I.2 then ∑ b_1 ∈ range ne, ys t I.1 I.2 b b_1 * B (tb t I.1 I.2) p b_1 else 0) • uu p = (if p % 2 = tb t I.1 I.2 then ∑ b ∈ range ne, R t a b * if p % 2 = tb t I.1 I.2 then ∑ b_1 ∈ range ne, ys t I.1 I.2 b b_1 * B (tb t I.1 I.2) p b_1 else 0 else 0) • uu p -/ split_ifs <;> simp
lemma Ry_eq (F : FS) (v t I a) : ∑ b ∈ range ne, R t a b • xf v t I b = ∑ b ∈ range ne, Ry t I.1 I.2 b a • v (tb t I.1 I.2) b := by
  simp only [xf, ssum, mul_comm (R ..)]; /-> ⊢ ∑ x ∈ range ne, (∑ x_1 ∈ range ne, ys t I.1 I.2 x_1 x * R t a x_1) • v (tb t I.1 I.2) x = … -/ exact sc fun b h => by rw [Ry, yskip F h]
lemma sum22 {α β γ δ : Type} (s : Finset α) (t : Finset β) (u : Finset γ) (v : Finset δ) (f : α → β → γ → δ → ℝ) :
    ∑ a ∈ s, ∑ b ∈ t, ∑ c ∈ u, ∑ d ∈ v, f a b c d = ∑ c ∈ u, ∑ d ∈ v, ∑ a ∈ s, ∑ b ∈ t, f a b c d :=
  (sum_congr rfl fun _ _ => sum_rot ..).trans (sum_rot ..)
lemma RF_p {G} (b : ∀ I K, Bil (G I K)) : ∑ t ∈ range 2, RF ne (R t) G (xf pp t) =
    ∑ p ∈ range M, ∑ q ∈ range M, ∑ I ∈ sq2 9, ∑ K ∈ sq2 9, G I K (uu p) (uu q) * TT I.1 I.2 K.1 K.2 p q := by
  rw [sum22]; simp only [RF, Rx_eq]; rw [sum_rot]; refine sum_congr rfl fun I _ => sum_congr rfl fun K _ => ?_
  --> I : ℕ × ℕ;  x✝¹ : I ∈ sq2 9;  K : ℕ × ℕ;  x✝ : K ∈ sq2 9
  --> ⊢ ∑ i ∈ range 2, ∑ x ∈ range ne, G I K (xf pp i I x) (∑ p ∈ range M, Rx i K.1 K.2 p x • uu p) = ∑ a ∈ range M, ∑ b ∈ range M, G I K (uu a) (uu b) * TT I.1 I.2 K.1 K.2 a b
  simp only [xp_eq, (b I K).sum]; rw [sum22]; refine sc fun p _ => sc fun q _ => ?_
  --> p : ℕ;  x✝¹ : p < M;  q : ℕ;  x✝ : q < M
  --> ⊢ ∑ a ∈ range 2, ∑ b ∈ range ne, xP a I.1 I.2 p b * Rx a K.1 K.2 q b * G I K (uu p) (uu q) = G I K (uu p) (uu q) * TT I.1 I.2 K.1 K.2 p q
  simp only [← sum_mul]; rw [mul_comm]; refine congrArg _ (sc fun t _ => ?_)
  --> t : ℕ;  x✝ : t < 2
  --> ⊢ ∑ i ∈ range ne, xP t I.1 I.2 p i * Rx t K.1 K.2 q i = if p % 2 = tb t I.1 I.2 ∧ q % 2 = tb t K.1 K.2 then ∑ a ∈ range ne, xP t I.1 I.2 p a * Rx t K.1 K.2 q a else 0
  split_ifs with h
  --> h : p % 2 = tb t I.1 I.2 ∧ q % 2 = tb t K.1 K.2
  --> ⊢ ∑ i ∈ range ne, xP t I.1 I.2 p i * Rx t K.1 K.2 q i = ∑ i ∈ range ne, xP t I.1 I.2 p i * Rx t K.1 K.2 q i
  · rfl
  --> h : ¬(p % 2 = tb t I.1 I.2 ∧ q % 2 = tb t K.1 K.2)
  --> ⊢ ∑ i ∈ range ne, xP t I.1 I.2 p i * Rx t K.1 K.2 q i = 0
  rcases not_and_or.1 h with h | h <;> simp [xP, Rx, h]
lemma nsum (A : ℕ × ℕ → ℕ × ℕ → ℝ) : ∑ I ∈ sq2 9, ∑ K ∈ sq2 9, (2 * dl I.1 K.1 * dl I.2 K.2 - dl I.1 K.2 * dl I.2 K.1) * A I K = ∑ i ∈ range 9, ∑ j ∈ range 9, (2 * A (i, j) (i, j) - A (i, j) (j, i)) := by
  rw [sum_product]; /-> ⊢ ∑ x ∈ range 9, ∑ y ∈ range 9, ∑ K ∈ sq2 9, (2 * dl (x, y).1 K.1 * dl (x, y).2 K.2 - dl (x, y).1 K.2 * dl (x, y).2 K.1) * A (x, y) K = … -/ exact sc fun i a => sc fun j b => by simp [sum_product, dl, sub_mul, a, b]
lemma RF_N : ∑ t ∈ range 2, RF ne (R t) (NK Ψ) (xf pp t) = ∑ p ∈ range M, ∑ q ∈ range M, F0 p q * gu Ψ p q := by
  rw [RF_p (bil_N Ψ)]; refine sc fun p _ => sc fun q _ => ?_
  --> p : ℕ;  x✝¹ : p < M;  q : ℕ;  x✝ : q < M
  --> ⊢ ∑ I ∈ sq2 9, ∑ K ∈ sq2 9, NK Ψ I K (uu p) (uu q) * TT I.1 I.2 K.1 K.2 p q = F0 p q * gu Ψ p q
  simp only [NK, mul_assoc (_ - _), nsum, F0, sum_mul, gu]; /-> ⊢ ∑ x ∈ range 9, ∑ x_1 ∈ range 9, (2 * (g1 Ψ (uu p) (uu q) * TT x x_1 x x_1 p q) - g1 Ψ (uu p) (uu q) * TT x x_1 x_1 x p q) = ∑ x ∈ range 9, ∑ i ∈ range 9, (2 * TT x i x i p q - TT x i i x p q) * g1 Ψ (uu p) (uu q) -/ exact sc fun _ _ => sc fun _ _ => by ring
lemma RF_F (h : 9 ≤ M) : ∑ t ∈ range 2, RF ne (R t) (FK Ψ uu) (xf pp t) = S4 M fun p q r s => ((if r < 9 ∧ q < 9 then F1 p s r q else 0) - if s < 9 ∧ q < 9 then F2 p r s q else 0) * Du Ψ p q r s := by
  simp only [sub_mul, S4s]
  --> ⊢ … = (S4 M fun p q r s => … * Du Ψ p q r s) - S4 M fun p q r s => (if s < 9 ∧ q < 9 then F2 p r s q else 0) * Du Ψ p q r s
  conv_rhs => lhs; rw [s23, s34, s23]
  --> ⊢ … = (S4 M fun p q r s => (if r < 9 ∧ s < 9 then F1 p q r s else 0) * Du Ψ p s r q) - …
  conv_rhs => rhs; rw [s23, s34]
  --> ⊢ … = … - S4 M fun p q r s => (if r < 9 ∧ s < 9 then F2 p q r s else 0) * Du Ψ p s q r
  simp only [S4, ite_and, ite_mul, zero_mul, sum_ite_irrel, sum_const_zero, slt h]
  --> ⊢ … = ∑ x ∈ range M, ∑ x_1 ∈ range M, ∑ i ∈ range 9, ∑ i_1 ∈ range 9, F1 x x_1 i i_1 * Du Ψ x i_1 i x_1 - ∑ x ∈ range M, ∑ x_1 ∈ range M, ∑ i ∈ range 9, ∑ i_1 ∈ range 9, F2 x x_1 i i_1 * Du Ψ x i_1 x_1 i
  rw [RF_p (bil_F Ψ uu)]; simp only [← sum_sub_distrib]; refine sc fun p _ => sc fun q _ => ?_
  --> p : ℕ;  x✝¹ : p < M;  q : ℕ;  x✝ : q < M
  --> ⊢ ∑ I ∈ sq2 9, ∑ K ∈ sq2 9, FK Ψ uu I K (uu p) (uu q) * TT I.1 I.2 K.1 K.2 p q = ∑ x ∈ range 9, ∑ x_1 ∈ range 9, (F1 p q x x_1 * Du Ψ p x_1 x q - F2 p q x x_1 * Du Ψ p x_1 q x)
  refine Eq.trans ?_ ((fsum (fun I K a b => Du Ψ p a b q * TT I.1 I.2 K.1 K.2 p q) fun I K a b => Du Ψ p a q b * TT I.1 I.2 K.1 K.2 p q).trans ?_)
  --> ⊢ … = ∑ I ∈ sq2 9, ∑ K ∈ sq2 9, (2 * dl I.1 K.1 * (Du Ψ p K.2 I.2 q * TT I.1 I.2 K.1 K.2 p q) - dl I.1 K.2 * (Du Ψ p K.1 I.2 q * TT I.1 I.2 K.1 K.2 p q) - dl I.2 K.1 * (Du Ψ p K.2 I.1 q * TT I.1 I.2 K.1 K.2 p q) - dl I.2 K.2 * (Du Ψ p K.1 q I.1 * TT I.1 I.2 K.1 K.2 p q))
  · exact sum_congr rfl fun I _ => sum_congr rfl fun K _ => by simp only [FK, Du]; /-> I : ℕ × ℕ;  x✝¹ : I ∈ sq2 9;  K : ℕ × ℕ;  x✝ : K ∈ sq2 9  ⊢ (long) -/ ring
  --> ⊢ ∑ m ∈ range 9, ∑ j ∈ range 9, ∑ l ∈ range 9, (2 * (Du Ψ p l j q * TT (m, j).1 (m, j).2 (m, l).1 (m, l).2 p q) - Du Ψ p l j q * TT (m, j).1 (m, j).2 (l, m).1 (l, m).2 p q - Du Ψ p l j q * TT (j, m).1 (j, m).2 (m, l).1 (m, l).2 p q - Du Ψ p l q j * TT (j, m).1 (j, m).2 (l, m).1 (l, m).2 p q) = …
  rw [sum_rot]; simp only [F1, F2, sum_mul, ← sum_sub_distrib]; /-> ⊢ ∑ x ∈ range 9, ∑ x_1 ∈ range 9, ∑ x_2 ∈ range 9, (2 * (Du Ψ p x_1 x q * TT x_2 x x_2 x_1 p q) - Du Ψ p x_1 x q * TT x_2 x x_1 x_2 p q - Du Ψ p x_1 x q * TT x x_2 x_2 x_1 p q - Du Ψ p x_1 q x * TT x x_2 x_1 x_2 p q) = ∑ x ∈ range 9, ∑ x_1 ∈ range 9, ∑ x_2 ∈ range 9, ((2 * TT x_2 x x_2 x_1 p q - TT x_2 x x_1 x_2 p q - TT x x_2 x_2 x_1 p q) * Du Ψ p x_1 x q - TT x x_2 x_1 x_2 p q * Du Ψ p x_1 q x) -/ exact sc fun _ _ => sc fun _ _ => sc fun _ _ => by ring
lemma bil_D (c d) : Bil fun a b => D Ψ a b c d := by constructor <;> lin
lemma bil_ip : Bil fun a b => ip a b := by constructor <;> lin
def qh (t a : ℕ) : C := (1 / 2 : ℝ) • qq t a
lemma RF_q (F : FS) : ∑ t ∈ range 2, RF ne (R t) (NK Ψ) (xf qh t) = ∑ u ∈ range 2, ∑ b ∈ range ne, ∑ c ∈ range ne, Omg u b c * g1 Ψ (qq u b) (qq u c) := by
  simp only [RF, NK, ← mul_sum, nsum, Ry_eq F]
  --> ⊢ ∑ t ∈ range 2, ∑ x ∈ range 9, ∑ x_1 ∈ range 9, (2 * ∑ x_2 ∈ range ne, g1 Ψ (xf qh t (x, x_1) x_2) (∑ x_3 ∈ range ne, Ry t x x_1 x_3 x_2 • qh (tb t x x_1) x_3) - ∑ x_2 ∈ range ne, g1 Ψ (xf qh t (x, x_1) x_2) (∑ x_3 ∈ range ne, Ry t x_1 x x_3 x_2 • qh (tb t x_1 x) x_3)) = …
  have e (c : ℕ) {u b} (hu : u ∈ range 2) (h : b ∈ range ne) : Omg u b c = (∑ i ∈ range 9, ∑ j ∈ range 9, ∑ a ∈ range ne, Om0 (tb u i j) i j b c a) / 4 :=
    congrArg (· / 4) (sc fun i _ => sc fun j _ => Eq.trans (sc fun n _ => by simp only [Om2, ys, tb_comm _ i j, tb_tb (mem_range.1 hu)]; ring) (yskip F (mem_range.1 h) (tb u i j) i j fun a => 2 * Ry (tb u i j) i j c a - Ry (tb u i j) j i c a))
  simp +contextual only [e, Om0, sum_div, sum_mul]
  --> ⊢ … = ∑ x ∈ range 2, ∑ x_1 ∈ range ne, ∑ x_2 ∈ range ne, ∑ x_3 ∈ range 9, ∑ x_4 ∈ range 9, ∑ i ∈ range ne, ys (tb x x_3 x_4) x_3 x_4 i x_1 * (2 * Ry (tb x x_3 x_4) x_3 x_4 x_2 i - Ry (tb x x_3 x_4) x_4 x_3 x_2 i) / 4 * g1 Ψ (qq x x_1) (qq x x_2)
  refine Eq.trans ?_ (sc fun _ _ => sum22 ..)
  --> ⊢ … = ∑ k ∈ range 2, ∑ a ∈ range 9, ∑ b ∈ range 9, ∑ c ∈ range ne, ∑ d ∈ range ne, ∑ i ∈ range ne, ys (tb k a b) a b i c * (2 * Ry (tb k a b) a b d i - Ry (tb k a b) b a d i) / 4 * g1 Ψ (qq k c) (qq k d)
  rw [sum_rot, sum_rot (range 2)]; refine sc fun i _ => sc fun j _ => ?_
  --> i : ℕ;  x✝¹ : i < 9;  j : ℕ;  x✝ : j < 9
  --> ⊢ ∑ i_1 ∈ range 2, (2 * ∑ x ∈ range ne, g1 Ψ (xf qh i_1 (i, j) x) (∑ x_1 ∈ range ne, Ry i_1 i j x_1 x • qh (tb i_1 i j) x_1) - ∑ x ∈ range ne, g1 Ψ (xf qh i_1 (i, j) x) (∑ x_1 ∈ range ne, Ry i_1 j i x_1 x • qh (tb i_1 j i) x_1)) = ∑ i_1 ∈ range 2, ∑ c ∈ range ne, ∑ d ∈ range ne, ∑ i_2 ∈ range ne, ys (tb i_1 i j) i j i_2 c * (2 * Ry (tb i_1 i j) i j d i_2 - Ry (tb i_1 i j) j i d i_2) / 4 * g1 Ψ (qq i_1 c) (qq i_1 d)
  rw [sum_tb i j]; refine sc fun u h => ?_
  --> u : ℕ;  h : u < 2
  --> ⊢ 2 * ∑ x ∈ range ne, g1 Ψ (xf qh (tb u i j) (i, j) x) (∑ x_1 ∈ range ne, Ry (tb u i j) i j x_1 x • qh (tb (tb u i j) i j) x_1) - ∑ x ∈ range ne, g1 Ψ (xf qh (tb u i j) (i, j) x) (∑ x_1 ∈ range ne, Ry (tb u i j) j i x_1 x • qh (tb (tb u i j) j i) x_1) = ∑ c ∈ range ne, ∑ d ∈ range ne, ∑ i_1 ∈ range ne, ys (tb u i j) i j i_1 c * (2 * Ry (tb u i j) i j d i_1 - Ry (tb u i j) j i d i_1) / 4 * g1 Ψ (qq u c) (qq u d)
  rw [← sum_rot]; simp only [xf, (bil_g Ψ).sum, tb_comm _ i j, tb_tb h, mul_sum, ← sum_sub_distrib]
  --> ⊢ ∑ x ∈ range ne, ∑ x_1 ∈ range ne, ∑ x_2 ∈ range ne, (2 * (ys (tb u i j) i j x x_1 * Ry (tb u i j) i j x_2 x * g1 Ψ (qh u x_1) (qh u x_2)) - ys (tb u i j) i j x x_1 * Ry (tb u i j) j i x_2 x * g1 Ψ (qh u x_1) (qh u x_2)) = ∑ i_1 ∈ range ne, ∑ j_1 ∈ range ne, ∑ k ∈ range ne, ys (tb u i j) i j i_1 j_1 * (2 * Ry (tb u i j) i j k i_1 - Ry (tb u i j) j i k i_1) / 4 * g1 Ψ (qq u j_1) (qq u k)
  refine sc fun _ _ => sc fun _ _ => sc fun _ _ => ?_
  --> x✝⁴ : x✝⁵ < ne;  x✝² : x✝³ < ne;  x✝ : x✝¹ < ne
  --> ⊢ 2 * (ys (tb u i j) i j x✝⁵ x✝³ * Ry (tb u i j) i j x✝¹ x✝⁵ * g1 Ψ (qh u x✝³) (qh u x✝¹)) - ys (tb u i j) i j x✝⁵ x✝³ * Ry (tb u i j) j i x✝¹ x✝⁵ * g1 Ψ (qh u x✝³) (qh u x✝¹) = ys (tb u i j) i j x✝⁵ x✝³ * (2 * Ry (tb u i j) i j x✝¹ x✝⁵ - Ry (tb u i j) j i x✝¹ x✝⁵) / 4 * g1 Ψ (qq u x✝³) (qq u x✝¹)
  simp only [qh, ((bil_g Ψ).1 _).2, ((bil_g Ψ).2 _).2, smul_eq_mul]; /-> ⊢ 2 * (… * (1 / 2 * (1 / 2 * g1 Ψ (qq u x✝³) (qq u x✝¹)))) - … * (1 / 2 * (1 / 2 * g1 Ψ (qq u x✝³) (qq u x✝¹))) = … -/ ring
def Dy (v w : ℕ → ℕ → C) : ℝ := ∑ i ∈ range 9, ∑ j ∈ range 9, ∑ t ∈ range 2, ∑ a ∈ range ne, ∑ b ∈ range ne, ys t i j a b * D Ψ (v t a) (w (tb t i j) b) (uu i) (uu j)
lemma Dy_comm (v w) : Dy Ψ v w = Dy Ψ w v := by
  rw [Dy, sum_comm]; refine sc fun i _ => sc fun j _ => ?_
  --> i : ℕ;  x✝¹ : i < 9;  j : ℕ;  x✝ : j < 9
  --> ⊢ ∑ t ∈ range 2, ∑ a ∈ range ne, ∑ b ∈ range ne, ys t j i a b * D Ψ (v t a) (w (tb t j i) b) (uu j) (uu i) = ∑ t ∈ range 2, ∑ a ∈ range ne, ∑ b ∈ range ne, ys t i j a b * D Ψ (w t a) (v (tb t i j) b) (uu i) (uu j)
  rw [sum_tb i j]; refine sc fun t h => ?_
  --> t : ℕ;  h : t < 2
  --> ⊢ ∑ a ∈ range ne, ∑ b ∈ range ne, ys (tb t i j) j i a b * D Ψ (v (tb t i j) a) (w (tb (tb t i j) j i) b) (uu j) (uu i) = …
  rw [sum_comm]; refine sc fun a _ => sc fun b _ => ?_
  --> a : ℕ;  x✝¹ : a < ne;  b : ℕ;  x✝ : b < ne
  --> ⊢ ys (tb t i j) j i b a * D Ψ (v (tb t i j) b) (w (tb (tb t i j) j i) a) (uu j) (uu i) = …
  rw [D_swap]; simp only [ys, tb_comm _ i j, tb_tb h]; /-> ⊢ (y1 t j i b a + y1 (tb t i j) i j a b) * … = (y1 (tb t i j) i j a b + y1 t j i b a) * D Ψ (w t a) (v (tb t i j) b) (uu i) (uu j) -/ ring
lemma Dy_x (v w) : Dy Ψ v w = ∑ t ∈ range 2, ∑ I ∈ sq2 9, ∑ a ∈ range ne, D Ψ (v t a) (xf w t I a) (uu I.1) (uu I.2) := by
  rw [sum_comm, sum_product]; /-> ⊢ Dy Ψ v w = ∑ x ∈ range 9, ∑ y ∈ range 9, ∑ x_1 ∈ range 2, ∑ a ∈ range ne, D Ψ (v x_1 a) (xf w x_1 (x, y) a) (uu (x, y).1) (uu (x, y).2) -/ simp only [Dy, xf, ((bil_D Ψ _ _).2 _).sum]
lemma Dy_p (h : 9 ≤ M) : Dy Ψ pp pp = S4 M fun p q r s => (if r < 9 ∧ s < 9 then ZZ p q r s else 0) * Du Ψ p q r s := by
  simp only [S4, ite_and, ite_mul, zero_mul, sum_ite_irrel, sum_const_zero, slt h]
  --> ⊢ Dy Ψ pp pp = ∑ x ∈ range M, ∑ x_1 ∈ range M, ∑ i ∈ range 9, ∑ i_1 ∈ range 9, ZZ x x_1 i i_1 * Du Ψ x x_1 i i_1
  rw [sum22, Dy_x, sum_comm, sum_product]; refine sc fun i _ => sc fun j _ => ?_
  --> i : ℕ;  x✝¹ : i < 9;  j : ℕ;  x✝ : j < 9
  --> ⊢ ∑ x ∈ range 2, ∑ a ∈ range ne, D Ψ (pp x a) (xf pp x (i, j) a) (uu (i, j).1) (uu (i, j).2) = ∑ a ∈ range M, ∑ b ∈ range M, ZZ a b i j * Du Ψ a b i j
  simp only [ZZ, sum_mul]; rw [sum22]; refine sc fun t h => sc fun a _ => ?_
  --> t : ℕ;  h : t < 2;  a : ℕ;  x✝ : a < ne
  --> ⊢ D Ψ (pp t a) (xf pp t (i, j) a) (uu i) (uu j) = ∑ a_1 ∈ range M, ∑ b ∈ range M, B t a_1 a * xP t i j b a * Du Ψ a_1 b i j
  rw [pp_eq h, xp_eq]; /-> ⊢ D Ψ (∑ p ∈ range M, B t p a • uu p) (∑ p ∈ range M, xP t (i, j).1 (i, j).2 p a • uu p) (uu i) (uu j) = … -/ exact (bil_D Ψ _ _).sum ..
lemma Dy_s : Dy Ψ sp sp = Dy Ψ pp pp + Dy Ψ pp qq + Dy Ψ qq pp + 2 * Dy Ψ qq qh := by
  simp only [Dy, mul_sum, ← sum_add_distrib]; refine sc fun _ _ => sc fun _ _ => sc fun _ _ => sc fun _ _ => sc fun _ _ => ?_
  --> x✝⁹ : ℕ;  x✝⁸ : x✝⁹ < 9;  x✝⁷ : ℕ;  x✝⁶ : x✝⁷ < 9;  x✝⁵ : ℕ;  x✝⁴ : x✝⁵ < 2;  x✝³ : ℕ;  x✝² : x✝³ < ne
  --> x✝¹ : ℕ;  x✝ : x✝¹ < ne  ⊢ (long)
  simp only [qh, qq, D, Fintype.sum_bool, map_sub, map_smul, LinearMap.sub_apply, LinearMap.smul_apply, smul_eq_mul]; ring
lemma g_pos {n} {K} (h : PK (range n) K) (w : ℕ → C) : 0 ≤ ∑ a ∈ range n, ∑ b ∈ range n, K a b * g1 Ψ (w a) (w b) := by
  simpa only [mul_comm] using (c_g Ψ (u := w)).tr (fun _ _ => g1_comm ..) h
variable (F : FS)
include F
lemma Sh_eq {t b} (h : t < 2) (l : b < ne) (a) : Sh t a b = ip (pp t a + qh t a) (pp t b + qh t b) := by
  have e (a b) : ∑ p ∈ range H, B0 t b p * SC t p a = ip (sp t a) (pp t b) := by simp [pp, SC_eq F h]
  have e1 (p) : Sb t b p = ip (uu (2 * p + t)) (sp t b + pp t b) := by simp [Sb, pp, SC_eq F h, Su_eq F h, ip_comm (sp t b)]
  have e2 (v) : ∑ p ∈ range H, B0 t a p * ip (uu (2 * p + t)) v = ip (pp t a) v := by simp [pp]
  simp only [Sh, e, e1, e2, S_eq F (eT F l)]; simp [qh, qq]; /-> ⊢ ((ip (sp t a)) (sp t b) + (ip (sp t a)) (pp t b) + ((ip (pp t a)) (sp t b) + (ip (pp t a)) (pp t b))) / 4 = (ip (pp t a)) (pp t b) + 2⁻¹ * ((ip (pp t a)) (sp t b) - (ip (pp t a)) (pp t b)) + 2⁻¹ * ((ip (sp t a)) (pp t b) + 2⁻¹ * ((ip (sp t a)) (sp t b) - (ip (sp t a)) (pp t b)) - ((ip (pp t a)) (pp t b) + 2⁻¹ * ((ip (pp t a)) (sp t b) - (ip (pp t a)) (pp t b)))) -/ ring
lemma RF_G {t} : RF ne (R t) (GK Ψ uu) (fun I a => xf pp t I a + xf qh t I a) = S4 9 fun p q r s => GG t p q r s * Du Ψ p q r s := by
  obtain ⟨v, hv⟩ : ∃ v : ℕ → ℕ → C, ∀ t a, pp t a + qh t a = v t a := ⟨_, fun _ _ => rfl⟩
  have e (I a) : xf pp t I a + xf qh t I a = xf v t I a := by simp only [xf, ← hv, smul_add, sum_add_distrib]
  have m {t} (h : t < 2) (a) : mir (v t a) = sn t • v t a := by
    have : mir (pp t a) = sn t • pp t a := by simp only [pp, uu, sp, map_sum, map_smul, mir_so, dm2 _ h, smul_sum, smul_comm (sn t)]
    simp only [← hv, qh, qq, map_add, map_sub, map_smul, this, sp, mir_so]; /-> ⊢ sn t • pp t a + (1 / 2) • (sn t • (so t) (Pr a 0 0) - sn t • pp t a) = sn t • (pp t a + (1 / 2) • ((so t) (Pr a 0 0) - pp t a)) -/ module
  simp only [RF, e, Ry_eq F, GK, ← sum_mul, sum_product]; refine S4c fun i _ j _ k _ l _ => congrArg (· * _) ?_
  --> i : ℕ;  x✝³ : i < 9;  j : ℕ;  x✝² : j < 9;  k : ℕ;  x✝¹ : k < 9;  l : ℕ;  x✝ : l < 9
  --> ⊢ ∑ x ∈ range ne, (ip (xf v t (i, j) x)) (∑ x_1 ∈ range ne, Ry t k l x_1 x • v (tb t k l) x_1) = GG t i j k l
  simp only [xf, bil_sum, GG]; split_ifs with h
  --> h : tb t i j = tb t k l
  --> ⊢ ∑ x ∈ range ne, ∑ i_1 ∈ range ne, ∑ j_1 ∈ range ne, ys t i j x i_1 * (ip (v (tb t i j) i_1)) (v (tb t k l) j_1) * Ry t k l j_1 x = ∑ a ∈ range ne, ∑ b ∈ range ne, if yz b a ≠ 0 then ys t i j a b * SRy t k l a b else 0
  · refine sc fun a _ => sc fun b _ => ?_
    --> a : ℕ;  x✝¹ : a < ne;  b : ℕ;  x✝ : b < ne
    --> ⊢ ∑ j_1 ∈ range ne, ys t i j a b * (ip (v (tb t i j) b)) (v (tb t k l) j_1) * Ry t k l j_1 a = …
    by_cases z : yz b a = 0
    --> z : yz b a = 0
    · simp [ys_zero z]
    --> z : ¬yz b a = 0
    rw [if_pos z, SRy, if_neg z, mul_sum]; /-> ⊢ … = ∑ i_1 ∈ range ne, ys t i j a b * (Ry t k l i_1 a * Sh (tb t k l) b i_1) -/ exact sc fun c l => by rw [Sh_eq F (tb_lt ..) l, hv, hv, h]; /-> x✝² : l✝ < 9;  h : tb t i j = tb t k l✝;  c : ℕ;  l : c < ne  ⊢ ys t i j a b * (ip (v (tb t k l✝) b)) (v (tb t k l✝) c) * Ry t k l✝ c a = ys t i j a b * (Ry t k l✝ c a * (ip (v (tb t k l✝) b)) (v (tb t k l✝) c)) -/ ring
  --> h : ¬tb t i j = tb t k l
  --> ⊢ ∑ x ∈ range ne, ∑ i_1 ∈ range ne, ∑ j_1 ∈ range ne, ys t i j x i_1 * (ip (v (tb t i j) i_1)) (v (tb t k l) j_1) * Ry t k l j_1 x = 0
  have o {s t} (x : s < 2) (y : t < 2) (h : s ≠ t) (a b) : ip (v s a) (v t b) = 0 := by
    have := ip_mir (v s a) (v t b)
    --> this : (ip (mir (v s a))) (v t b) = (ip (v s a)) (mir (v t b))
    rw [m x, m y] at this
    --> this : (ip (sn s • v s a)) (v t b) = (ip (v s a)) (sn t • v t b)
    interval_cases s <;> interval_cases t <;> first | omega | (simp at this; linarith)
  simp [o (tb_lt ..) (tb_lt ..) h]
lemma total {ω : ℕ → ℕ → C} (P : ∀ t < 2, PK (range ne) (R t)) (h : ∀ t < 2, ∀ a < ne, qq t a = ∑ b ∈ range ne, R t a b • ω t b) :
    -2 * C0 * vp Ψ Ψ ≤ 2 * AA ω (g1 Ψ) + BB fun a b => D Ψ a.1 a.2 b.1 b.2 := by
  have h9 := F.a_sz.2.2.2.2
  --> h9 : 9 ≤ M
  obtain ⟨-, -, -, -, pe, pf, p0, pt⟩ := F.a_pr
  --> pe : 0 < me;  pf : 0 < mf;  p0 : 0 < mm2;  pt : mm2 * mm2 + (37 + 38 / me + 1 / mf) * tht ≤ mm2
  let E (t) := ∑ a ∈ range ne, ∑ b ∈ range ne, R t a b * g1 Ψ (ω t a) (ω t b)
  have E0 : 0 ≤ ∑ t ∈ range 2, E t := sum_nonneg fun t k => g_pos Ψ (P t (mem_range.1 k)) _
  have E1 (t) : ∑ a ∈ range ne, g1 Ψ (ω t a) (∑ b ∈ range ne, R t a b • ω t b) = E t := sc fun _ _ => ((bil_g Ψ).2 _).sum ..
  have E2 : ∑ t ∈ range 2, ∑ I ∈ sq2 9, ∑ a ∈ range ne, D Ψ (∑ b ∈ range ne, R t a b • ω t b) (xf pp t I a + xf qh t I a) (uu I.1) (uu I.2) = Dy Ψ qq pp + Dy Ψ qq qh := by
    simp only [Dy_x, ← sum_add_distrib]; /-> ⊢ … = ∑ x ∈ range 2, ∑ x_1 ∈ sq2 9, ∑ x_2 ∈ range ne, (D Ψ (qq x x_2) (xf pp x x_1 x_2) (uu x_1.1) (uu x_1.2) + D Ψ (qq x x_2) (xf qh x x_1 x_2) (uu x_1.1) (uu x_1.2)) -/ exact sc fun t k => sum_congr rfl fun I _ => sc fun a l => by rw [h t k a l]; /-> t : ℕ;  k : t < 2;  I : ℕ × ℕ;  x✝ : I ∈ sq2 9;  a : ℕ;  l : a < ne  ⊢ … = D Ψ (∑ b ∈ range ne, R t a b • ω t b) (xf pp t I a) (uu I.1) (uu I.2) + D Ψ (∑ b ∈ range ne, R t a b • ω t b) (xf qh t I a) (uu I.1) (uu I.2) -/ exact ((bil_D Ψ _ _).2 _).1 ..
  have T := sum_nonneg (s := range 2) fun t k => t2R Ψ (sub1 F) h9 (P t (mem_range.1 k)) (fun a b => by rw [R, R, max_comm, min_comm]) (ω t) (xf pp t) (xf qh t) mm2 pe pf
  simp only [sum_add_distrib, ← mul_sum, E1, E2, RF_N, RF_F Ψ h9, RF_G Ψ F] at T
  --> T : 0 ≤ ((mm2 * mm2 * ∑ i ∈ range 2, E i + 2 * mm2 * (Dy Ψ qq pp + Dy Ψ qq qh) + ∑ x ∈ range 2, S4 9 fun p q r s => GG x p q r s * Du Ψ p q r s) + (1 + me) * S4 M fun p q r s => ((if r < 9 ∧ q < 9 then F1 p s r q else 0) - if s < 9 ∧ q < 9 then F2 p r s q else 0) * Du Ψ p q r s) + (1 + 2 * me + mf) * ∑ p ∈ range M, ∑ q ∈ range M, F0 p q * gu Ψ p q + (37 + 38 / me + 1 / mf) * ∑ i ∈ range 2, RF ne (R i) (NK Ψ) (xf qh i)
  have Q : ∑ t ∈ range 2, RF ne (R t) (NK Ψ) (xf qh t) ≤ tht * ∑ t ∈ range 2, E t := by
    rw [RF_q Ψ F, mul_sum]; refine sum_le_sum fun t k => ?_
    --> t : ℕ;  k : t ∈ range 2
    --> ⊢ ∑ b ∈ range ne, ∑ c ∈ range ne, Omg t b c * g1 Ψ (qq t b) (qq t c) ≤ tht * E t
    rw [mem_range] at k
    --> k : t < 2
    have := g_pos Ψ (F.a_Om t k) (ω t)
    --> this : 0 ≤ ∑ a ∈ range ne, ∑ b ∈ range ne, (tht * R t a b - ∑ b_1 ∈ range ne, R t b_1 a * OR t b b_1) * g1 Ψ (ω t a) (ω t b)
    simp only [sub_mul, sum_sub_distrib, mul_assoc, ← mul_sum, sub_nonneg] at this
    --> this : ∑ x ∈ range ne, ∑ x_1 ∈ range ne, (∑ b ∈ range ne, R t b x * OR t x_1 b) * g1 Ψ (ω t x) (ω t x_1) ≤ tht * ∑ i ∈ range ne, ∑ i_1 ∈ range ne, R t i i_1 * g1 Ψ (ω t i) (ω t i_1)
    refine le_of_eq_of_le ?_ this
    --> ⊢ … = ∑ x ∈ range ne, ∑ x_1 ∈ range ne, (∑ b ∈ range ne, R t b x * OR t x_1 b) * g1 Ψ (ω t x) (ω t x_1)
    simp only [OR, sum_mul, mul_sum]; rw [sum22]; refine sc fun b x => sc fun c y => ?_
    --> b : ℕ;  x : b < ne;  c : ℕ;  y : c < ne
    --> ⊢ Omg t b c * g1 Ψ (qq t b) (qq t c) = ∑ a ∈ range ne, ∑ b_1 ∈ range ne, R t b a * (Omg t b c * R t c b_1) * g1 Ψ (ω t a) (ω t b_1)
    rw [h t k b x, h t k c y, (bil_g Ψ).sum]; simp only [mul_sum]; /-> ⊢ ∑ x ∈ range ne, ∑ i ∈ range ne, Omg t b c * (R t b x * R t c i * g1 Ψ (ω t x) (ω t i)) = … -/ exact sc fun _ _ => sc fun _ _ => by ring
  have A : AA ω (g1 Ψ) = ∑ p ∈ range M, ∑ q ∈ range M, (if p % 2 = q % 2 then hp (p % 2) (p / 2) (q / 2) else 0) * gu Ψ p q + ∑ t ∈ range 2, E t := by
    rw [AA, sum_add_distrib]; congr 1
    --> ⊢ ∑ x ∈ range 2, ∑ p ∈ range H, ∑ q ∈ range H, hp x p q * g1 Ψ (uu (2 * p + x)) (uu (2 * q + x)) = …
    simp only [M, sum2, sr2, dm2 _ two_pos, dm2 _ one_lt_two]; simp [gu]
  have O := g_pos Ψ F.a_one uu
  --> O : 0 ≤ ∑ a ∈ range M, ∑ b ∈ range M, ((if a % 2 = b % 2 then hp (a % 2) (a / 2) (b / 2) else 0) - (1 + 2 * me + mf) / mm2 * F0 a b - C1 a b) * g1 Ψ (uu a) (uu b)
  simp only [sub_mul, sum_sub_distrib, mul_assoc, ← mul_sum, ← gu.eq_1] at O
  --> O : 0 ≤ ∑ x ∈ range M, ∑ x_1 ∈ range M, (if x % 2 = x_1 % 2 then hp (x % 2) (x / 2) (x_1 / 2) else 0) * gu Ψ x x_1 - (1 + 2 * me + mf) / mm2 * ∑ i ∈ range M, ∑ i_1 ∈ range M, F0 i i_1 * gu Ψ i i_1 - ∑ x ∈ range M, ∑ x_1 ∈ range M, C1 x x_1 * gu Ψ x x_1
  have cut (f : ℕ → ℕ → ℕ → ℕ → ℝ) : S4 M (fun p q r s => (if p < 9 ∧ q < 9 then if r < 9 ∧ s < 9 then f p q r s else 0 else 0) * Du Ψ p q r s) = S4 9 fun p q r s => f p q r s * Du Ψ p q r s := by
    simp only [S4, ite_and, ite_mul, zero_mul, sum_ite_irrel, sum_const_zero, slt h9]
  have s : S4 M (fun p q r s => C4 q p s r * Du Ψ p q r s) = S4 M fun p q r s => C4 p q r s * Du Ψ p q r s := by
    rw [s12, s34]; /-> ⊢ (S4 M fun p q r s => C4 p q r s * Du Ψ q p s r) = S4 M fun p q r s => C4 p q r s * Du Ψ p q r s -/ exact S4c fun _ _ _ _ _ _ _ _ => congrArg _ (D_swap ..)
  have y := Dy_s Ψ
  --> y : Dy Ψ sp sp = Dy Ψ pp pp + Dy Ψ pp qq + Dy Ψ qq pp + 2 * Dy Ψ qq qh
  rw [Dy_comm Ψ pp qq, Dy_p Ψ h9, Dy] at y
  --> y : ∑ i ∈ range 9, ∑ j ∈ range 9, ∑ t ∈ range 2, ∑ a ∈ range ne, ∑ b ∈ range ne, ys t i j a b * D Ψ (sp t a) (sp (tb t i j) b) (uu i) (uu j) = (S4 M fun p q r s => (if r < 9 ∧ s < 9 then ZZ p q r s else 0) * Du Ψ p q r s) + Dy Ψ qq pp + Dy Ψ qq pp + 2 * Dy Ψ qq qh
  simp only [A, BB, y, ← Du.eq_1, C5, add_mul, S4a, cut, s]
  simp only [C4, sub_mul, add_mul, S4a, S4s, mul_assoc, S4m]
  simp only [C3, add_mul (ite ..), S4a, cut, mul_assoc, S4m, add_mul (GG ..), im]
  rw [sr2 fun t => S4 9 _] at T
  --> T : 0 ≤ (… + ((S4 9 fun p q r s => GG 0 p q r s * Du Ψ p q r s) + S4 9 fun p q r s => GG 1 p q r s * Du Ψ p q r s) + …) + … + …
  --> ⊢ (long)
  have Q := mul_le_mul_of_nonneg_left Q (show 0 ≤ 37 + 38 / me + 1 / mf by positivity)
  --> Q : (37 + 38 / me + 1 / mf) * … ≤ (37 + 38 / me + 1 / mf) * (tht * ∑ t ∈ range 2, E t)  ⊢ (long)
  have W := mul_le_mul_of_nonneg_right pt E0
  --> W : (mm2 * mm2 + (37 + 38 / me + 1 / mf) * tht) * ∑ t ∈ range 2, E t ≤ mm2 * ∑ t ∈ range 2, E t
  --> ⊢ (long)
  have Z := mul_nonneg p0.le (add_nonneg O (sos Ψ (sub1 F)))
  --> Z : 0 ≤ mm2 * (∑ x ∈ range M, ∑ x_1 ∈ range M, (if x % 2 = x_1 % 2 then hp (x % 2) (x / 2) (x_1 / 2) else 0) * gu Ψ x x_1 - (1 + 2 * me + mf) / mm2 * ∑ i ∈ range M, ∑ i_1 ∈ range M, F0 i i_1 * gu Ψ i i_1 - ∑ x ∈ range M, ∑ x_1 ∈ range M, C1 x x_1 * gu Ψ x x_1 + (C0 * (vp Ψ) Ψ + ∑ p ∈ range M, ∑ q ∈ range M, C1 p q * gu Ψ p q + S4 M fun p q r s => Cb p q r s * Du Ψ p q r s))
  --> ⊢ (long)
  have i : mm2 * mm2⁻¹ = 1 := mul_inv_cancel₀ p0.ne'
  refine le_of_mul_le_mul_left ?_ p0
  linear_combination 2 * T + 2 * Q + 2 * W + 2 * Z - 2 * ((S4 9 fun p q r s => GG 0 p q r s * Du Ψ p q r s) + (S4 9 fun p q r s => GG 1 p q r s * Du Ψ p q r s) +
    (1 + me) * (S4 M fun p q r s => ((if r < 9 ∧ q < 9 then F1 p s r q else 0) - if s < 9 ∧ q < 9 then F2 p r s q else 0) * Du Ψ p q r s) + (1 + 2 * me + mf) * ∑ p ∈ range M, ∑ q ∈ range M, F0 p q * gu Ψ p q) * i
lemma claim {b : ℝ} (h : b < Eel + Enuc) : Claim b := by
  have := fun t (h : t < 2) => PK.inv (by positivity) (F.a_R t h) (qq t)
  --> this : ∀ t < 2, PK (range ne) (R t) ∧ ∃ w, ∀ i < ne, qq t i = ∑ j ∈ range ne, R t i j • w j
  choose! P ω e using this
  --> P : ∀ t < 2, PK (range ne) (R t);  ω : ℕ → ℕ → C
  --> e : ∀ t < 2, ∀ i < ne, qq t i = ∑ j ∈ range ne, R t i j • ω t j
  obtain ⟨p, q, -⟩ := F.a_pr
  --> p : 0 < epsO;  q : 0 < epsH
  have f := final (one F e) (two F) kb (kk_pos F) (fun Ψ => total Ψ F P e) nuc ![RO, Rf RO, RH, Rf RH] ![8 * epsO, 8 * epsO, epsH, epsH] (fun m => by fin_cases m <;> simp [p.le, q.le])
    (by simp [tau, Fin.sum_univ_four]; ring) F.a_fin.1.le (point F)
  --> f : EnergyAtLeast 18 9 nuc Eel
  have n : nuc = [(8, !₂[0, 1.3723, 0]), (8, !₂[0, -1.3723, 0]), (1, !₂[1.4882, 1.6879, 0.9944]), (1, !₂[-1.4882, -1.6879, 0.9944])] := by
    have r (a b c : ℝ) : Rf !₂[a, b, c] = !₂[-a, -b, c] := by ext i; /-> i : Fin 3  ⊢ (Rf !₂[a, b, c]).ofLp i = !₂[-a, -b, c].ofLp i -/ fin_cases i <;> rfl
    simp only [nuc, RO, RH, r, neg_zero]
  have r : nuclearRepulsion nuc = Enuc := by
    have s (x y : Space) : ‖x - y‖ = √((x 0 - y 0) ^ 2 + (x 1 - y 1) ^ 2 + (x 2 - y 2) ^ 2) := by rw [← nsq, sqrt_sq (norm_nonneg _)]
    simp [n, nuclearRepulsion, s, Enuc]; generalize Real.sqrt = g; norm_num; /-> g : ℝ → ℝ  ⊢ 64 / g (188320729 / 25000000) + (8 / g (82579349 / 25000000) + 8 / g (157104933 / 12500000)) + (8 / g (157104933 / 12500000) + 8 / g (82579349 / 25000000) + (g (101274913 / 5000000))⁻¹) = 64 / g (188320729 / 25000000) + 16 / g (82579349 / 25000000) + 16 / g (157104933 / 12500000) + (g (101274913 / 5000000))⁻¹ -/ ring
  rw [Claim, ← n, TotalEnergyAtLeast, r]
  --> ⊢ EnergyAtLeast 18 9 nuc (b - Enuc)
  exact fun ψ a b c => (f ψ a b c).trans' (mul_le_mul_of_nonneg_right (by linarith) (by positivity))
end P
end

theorem main : Facts → Claim (-153.3594) :=
  fun h => P.claim h.fs h.fs.a_fin.2
```
